# Critical point of the cubic Ising model: a lower bound proved in Lean

## Problem

I want a rigorous lower bound on the critical inverse temperature of the classical Ising ferromagnet on the simple cubic lattice, which is an upper bound on its Curie temperature. The spins are ±1, and the energy is minus the sum of sᵢsⱼ over all pairs of nearest neighbours. The Lean also allows a weaker coupling between the layers, but here all three directions are alike. I want a proof that at every inverse temperature β below the bound there is no long-range order: on a periodic L × L × L lattice, the thermal mean of the squared magnetization per site tends to zero as L grows. The known value, from the Monte Carlo calculation of Ferrenberg, Xu and Landau (arXiv:1806.03558), is 0.2216546.

## Result

The exact value is at least 0.2193760. That is below the reference value by 1% of that value's size.

## The claim in Lean 4

```lean
import Mathlib

/-- The coupling between the layers. Within a layer it is 1. -/
noncomputable def interlayer : ℝ := 1

/-- The sites of a periodic cubic lattice of side `L`. -/
abbrev Site (L : ℕ) := ZMod L × ZMod L × ZMod L

/-- The value of an Ising spin. -/
def spin (up : Bool) : ℝ := if up then 1 else -1

noncomputable def energy {L : ℕ} [NeZero L] (s : Site L → Bool) : ℝ :=
  -∑ x, spin (s x) *
    (spin (s (x + (1, 0, 0))) + spin (s (x + (0, 1, 0))) + interlayer * spin (s (x + (0, 0, 1))))

/-- The magnetization per site. -/
noncomputable def magnetization {L : ℕ} [NeZero L] (s : Site L → Bool) : ℝ :=
  (∑ x, spin (s x)) / L ^ 3

/-- The mean of `f` at the inverse temperature `β`. -/
noncomputable def thermalMean (L : ℕ) [NeZero L] (β : ℝ) (f : (Site L → Bool) → ℝ) : ℝ :=
  (∑ s, f s * Real.exp (-β * energy s)) / ∑ s : Site L → Bool, Real.exp (-β * energy s)

/-- At every inverse temperature below `bound`, the mean squared magnetization tends to zero. -/
def Claim (bound : ℝ) : Prop :=
  ∀ β : ℝ, 0 < β → β < bound → ∀ ε : ℝ, 0 < ε → ∀ᶠ L : ℕ in Filter.atTop, ∀ [NeZero L],
    thermalMean L β (fun s => magnetization s ^ 2) < ε
```

## Numerical facts

These assertions were checked in ball arithmetic. The proof assumes them, as the proposition `Facts` about exact real numbers, with their definitions in the namespace `Numerics`. A body of `...` stands for an array in the certificate.

```python
# A finite certificate that the Ising model has no long-range order at this beta. See solver/README.md.
bits = 64
beta = 0.2193760
layer = real(1)

# ---- The cluster. Its first n sites are the boundary, in two halves. A set of sites is a bit mask.
def h() -> Nat: ...
def ni() -> Nat: ...
def coord(i: Nat, k: Nat) -> Nat: ...
n = h() + h()
N = n + ni()
assert 0 < h()
assert all(coord(i, k) < 10 for i in range(N) for k in range(3))
assert all(i == j or coord(i, 0) != coord(j, 0) or coord(i, 1) != coord(j, 1) or coord(i, 2) != coord(j, 2) for i in range(N) for j in range(N))

# Bond e goes from site eu(e) to site ev(e), in the direction ed(e). All six bonds of an interior site are listed.
def nb(s: Nat) -> Nat: ...
def eu(e: Nat) -> Nat: ...
def ev(e: Nat) -> Nat: ...
def ed(e: Nat) -> Nat: ...
def leaving(i: Nat, k: Nat) -> Nat: ...
def entering(i: Nat, k: Nat) -> Nat: ...
nE = nb(0) + nb(1)
assert all(eu(e) < N and ev(e) < N and ed(e) < 3 and all(coord(ev(e), k) == coord(eu(e), k) + (1 if k == ed(e) else 0) for k in range(3)) for e in range(nE))
assert all(e == f or eu(e) != eu(f) or ed(e) != ed(f) for e in range(nE) for f in range(nE))
assert all(i < n or leaving(i, k) < nE and eu(leaving(i, k)) == i and ed(leaving(i, k)) == k
           and entering(i, k) < nE and ev(entering(i, k)) == i and ed(entering(i, k)) == k for i in range(N) for k in range(3))

@table(3)
def th(k: Nat) -> Real:
    return 1 - 2 / (exp(2 * (beta * (layer if k == 2 else 1))) + 1)

def slowxor(a: Nat, b: Nat) -> Nat:
    return b if a == 0 else (a + b) % 2 + 2 * slowxor(a // 2, b // 2)
@table(256, 256)
def bytexor(a: Nat, b: Nat) -> Nat:
    return slowxor(a, b)
def bxor(a: Nat, b: Nat) -> Nat:
    return b if a == 0 else bytexor(a % 256, b % 256) + 256 * bxor(a // 256, b // 256)
@table(64)
def pw(i: Nat) -> Nat:
    return 2 ** i
def bit(m: Nat, i: Nat) -> Nat:
    return m // pw(i) % 2
def parity(m: Nat) -> Nat:
    return sum(bit(m, i) for i in range(N)) % 2
@table(64, 64)
def two(i: Nat, j: Nat) -> Nat:
    return bxor(pw(i), pw(j))

# ---- Motions of the lattice. The first ng() of them are symmetries of the cluster.
def ng() -> Nat: ...
def nm() -> Nat: ...
def axis(g: Nat, k: Nat) -> Nat: ...
def mirror(g: Nat, k: Nat) -> Nat: ...
def shift(g: Nat, k: Nat) -> Nat: ...
def perm(g: Nat, i: Nat) -> Nat: ...
def eperm(g: Nat, e: Nat) -> Nat: ...
assert ng() <= nm()
assert all((axis(g, 2) == 2 or layer == 1)
           and all(axis(g, k) < 3 and all(k == l or axis(g, k) != axis(g, l) for l in range(3)) for k in range(3))
           and all(perm(g, i) < N and all(i == j or perm(g, i) != perm(g, j) for j in range(N)) for i in range(N)) for g in range(nm()))
# This is 0 if the motion g takes site i to site perm(g, i).
@table(nm(), N)
def misses(g: Nat, i: Nat) -> Nat:
    return sum(0 if (coord(perm(g, i), k) + coord(i, axis(g, k)) == shift(g, k) if mirror(g, k) == 1
                     else coord(perm(g, i), k) + 10 == coord(i, axis(g, k)) + shift(g, k)) else 1 for k in range(3))
def takes(g: Nat, a: Nat, b: Nat) -> Nat:
    return 1 if all(bit(b, perm(g, i)) == bit(a, i) and (misses(g, i) == 0 or bit(a, i) == 0) for i in range(N)) else 0
assert all(all(misses(g, i) == 0 for i in range(N))
           and all(eperm(g, e) < nE and all(e == f or eperm(g, e) != eperm(g, f) for f in range(nE)) for e in range(nE))
           and all(axis(g, ed(eperm(g, e))) == ed(e)
                   and (eu(eperm(g, e)) == perm(g, eu(e)) and ev(eperm(g, e)) == perm(g, ev(e))
                        or eu(eperm(g, e)) == perm(g, ev(e)) and ev(eperm(g, e)) == perm(g, eu(e))) for e in range(nE)) for g in range(ng()))

# ---- There is one unknown vi(m) for each orbit of sets m of boundary sites, and rep(v) is a set in the orbit v.
H = pw(h())
@table(2, H, ng())
def halfimage(s: Nat, m: Nat, g: Nat) -> Nat:
    return sum(bit(m, i) * pw(perm(g, i + s * h())) for i in range(h()))
def least(a: Nat, b: Nat, g: Nat, best: Nat) -> Nat:
    return best if g == 0 else least(a, b, g - 1, min(best, halfimage(0, a, g - 1) + halfimage(1, b, g - 1)))
@table(pw(n))
def canon(m: Nat) -> Nat:
    return least(m % H, m // H, ng(), m)
@table(pw(n) + 1)
def rank(m: Nat) -> Nat:
    return 0 if m == 0 else rank(m - 1) + (1 if canon(m - 1) == m - 1 else 0)
nv = rank(pw(n))
@table(pw(n))
def vi(m: Nat) -> Nat:
    return rank(canon(m))
def rank_at(fuel: Nat, a: Nat, b: Nat, x: Nat) -> Nat:
    return a if fuel == 0 else a if b <= a + 1 else rank_at(fuel - 1, (a + b) // 2, b, x) if rank((a + b) // 2) <= x else rank_at(fuel - 1, a, (a + b) // 2, x)
@table(nv)
def rep(v: Nat) -> Nat:
    return rank_at(40, 0, pw(n), v)
@table(nv, ng())
def member(v: Nat, g: Nat) -> Nat:
    return halfimage(0, rep(v) % H, g) + halfimage(1, rep(v) // H, g)
def lastmember(v: Nat, m: Nat, g: Nat) -> Nat:
    return 0 if g == 0 else g if member(v, g) == m else lastmember(v, m, g - 1)
@table(pw(n))
def which(m: Nat) -> Nat:
    return lastmember(vi(m), m, ng() - 1)
@table(nv, ng())
def counts(v: Nat, g: Nat) -> Nat:
    return 1 if member(v, g) < pw(n) and vi(member(v, g)) == v and which(member(v, g)) == g else 0
@table(nv)
def vpar(v: Nat) -> Nat:
    return parity(rep(v))
def nthbit(fuel: Nat, m: Nat, k: Nat) -> Nat:
    return 0 if fuel == 0 else 0 if k < m % 2 else 1 + nthbit(fuel - 1, m // 2, k - m % 2)
@table(nv)
def pivot(v: Nat) -> Nat:
    return nthbit(n, rep(v), 0)
assert all(vi(m) < nv and which(m) < ng() and member(vi(m), which(m)) == m and takes(which(m), rep(vi(m)), m) == 1 for m in range(pw(n)))
assert rep(0) == 0 and all(rep(v) < pw(n) and (v == 0 or pivot(v) < n and bit(rep(v), pivot(v)) == 1) for v in range(nv))

# ---- Sums over the subgraphs of the cluster with given odd sites. Side s has nb(s) bonds, within half s and the interior.
def lu(e: Nat) -> Nat: ...
def lv(e: Nat) -> Nat: ...
def loc(s: Nat, i: Nat) -> Nat:
    return s * h() + i if i < h() else h() + i
assert all(lu(s * nb(0) + e) < h() + ni() and lv(s * nb(0) + e) < h() + ni() and loc(s, lu(s * nb(0) + e)) == eu(s * nb(0) + e)
           and loc(s, lv(s * nb(0) + e)) == ev(s * nb(0) + e) for s in range(2) for e in range(nb(s)))
@table(2, max(nb(0), nb(1)) + 1, pw(h() + ni()))
def side(s: Nat, k: Nat, m: Nat) -> Real:
    e = s * nb(0) + (k - 1)
    return (real(1) if m == 0 else 0) if k == 0 else side(s, k - 1, m) + th(ed(e)) * side(s, k - 1, bxor(two(lu(e), lv(e)), m))
def weight(c: Nat, m: Nat) -> Real:
    a = m % H
    b = m // H
    return sum(side(0, nb(0), a + H * bxor(c, d)) * side(1, nb(1), b + H * d) for d in range(pw(ni())))
# Most terms of that sum vanish. The others have d = support(b, j).
@table(H, pw(ni()) + 1)
def nonzero(b: Nat, d: Nat) -> Nat:
    return 0 if d == 0 else nonzero(b, d - 1) + (0 if side(1, nb(1), b + H * (d - 1)) == 0 else 1)
@table(H, pw(ni()))
def support(b: Nat, j: Nat) -> Nat:
    return sum(1 if nonzero(b, d + 1) <= j else 0 for d in range(pw(ni())))
@table(2, H, pw(ni()))
def sides(s: Nat, a: Nat, d: Nat) -> Real:
    return side(s, nb(s), a + H * d)
def quick(c: Nat, a: Nat, b: Nat) -> Real:
    return sum(sides(0, a, bxor(c, support(b, j))) * sides(1, b, support(b, j)) for j in range(nonzero(b, pw(ni()))))
# Only the values of the right parity are needed, and stored.
def nc() -> Nat: ...
def inside(c: Nat) -> Nat: ...
@table(4096)
def smallparity(m: Nat) -> Nat:
    return parity(m)
def stored(c: Nat, j: Nat) -> Nat:
    return 2 * j + (smallparity(inside(c)) + smallparity(j % 4096) + smallparity(j // 4096)) % 2
@table(nc(), pw(n - 1))
def weights(c: Nat, j: Nat) -> Real:
    return quick(inside(c), stored(c, j) % H, stored(c, j) // H)
def lookup(c: Nat, m: Nat) -> Real:
    return weights(c, m // 2) if stored(c, m // 2) == m and m < H * H else weight(inside(c), m)

# ---- Equation k of parity p says that two congruent sets have the same correlation.
def nq() -> Nat: ...
def qc(p: Nat, k: Nat, s: Nat) -> Nat: ...
def qb(p: Nat, k: Nat, s: Nat) -> Nat: ...
def qg(p: Nat, k: Nat) -> Nat: ...
def qset(p: Nat, k: Nat, s: Nat) -> Nat:
    return qb(p, k, s) + pw(n) * inside(qc(p, k, s))
assert all(qg(p, k) < nm() and takes(qg(p, k), qset(p, k, 0), qset(p, k, 1)) == 1
           and all(qb(p, k, s) < pw(n) and inside(qc(p, k, s)) < pw(ni()) for s in range(2)) for p in range(2) for k in range(nq()))
def full(c: Nat, a: Nat, v: Nat) -> Real:
    return sum(lookup(c, bxor(a, member(v, g))) if counts(v, g) == 1 else 0 for g in range(ng()))
def needed(p: Nat) -> Nat: ...
@table(nv, nq())
def equation(v: Nat, k: Nat) -> Real:
    p = vpar(v)
    return full(qc(p, k, 0), qb(p, k, 0), v) - full(qc(p, k, 1), qb(p, k, 1), v) if k < needed(p) else 0
@table(nv)
def singles(v: Nat) -> Nat:
    return sum(1 if vi(pw(i)) == v else 0 for i in range(n))

# ---- Group g has the rows from first(g) up to first(g + 1), and uses the box of round stage(g).
# From ns() on, each group proves that the unknown target(g) is at most (if upper(g) is 1) or at least claim(g).
def nG() -> Nat: ...
def ns() -> Nat: ...
def rounds() -> Nat: ...
def first(g: Nat) -> Nat: ...
def stage(g: Nat) -> Nat: ...
def target(g: Nat) -> Nat: ...
def upper(g: Nat) -> Nat: ...
def claim(g: Nat) -> Real: ...
def used(g: Nat, p: Nat) -> Nat: ...
def lam(g: Nat, p: Nat, k: Nat) -> Real: ...
def nu(g: Nat) -> Real: ...
def nref(g: Nat) -> Nat: ...
def ref(g: Nat, k: Nat) -> Nat: ...
def alpha(g: Nat, k: Nat) -> Real: ...

# ---- The boxes follow from the claims of earlier rounds, and the inequalities of Griffiths and Newman.
def slot(v: Nat) -> Nat: ...
def why(r: Nat, k: Nat, s: Nat) -> Nat: ...
def ranked(k: Nat, s: Nat) -> Nat: ...
def given(r: Nat, v: Nat, s: Nat, trivial: Real) -> Real:
    g = why(r, slot(v), s)
    return claim(g) if g < nG() and ns() <= g and stage(g) < r and target(g) == v and upper(g) == s else trivial
def bestpair(m: Nat, k: Nat) -> Nat:
    return 0 if k == 0 else k if bit(m, ranked(k, 0)) + bit(m, ranked(k, 1)) == 2 else bestpair(m, k - 1)
@table(nv)
def pair(v: Nat) -> Nat:
    k = bestpair(rep(v), n * (n - 1) // 2)
    return two(ranked(k, 0) % n, ranked(k, 1) % n)
@table(rounds(), nv)
def lo(r: Nat, v: Nat) -> Real:
    return 1 if v == 0 else max(given(r, v, 0, 0),
        lo(r, vi(bxor(rep(v), pair(v)))) * lo(r, vi(pair(v))) if vi(bxor(rep(v), pair(v))) < v and vi(pair(v)) < v else 0)
# Newman's inequality pairs the pivot p with each other site j. The pivot n is the far source.
def nmask(p: Nat, j: Nat) -> Nat:
    return pw(j) if p == n or j == p else two(j, p)
def active(v: Nat, p: Nat, j: Nat) -> Nat:
    return 1 if bit(rep(v), j) == 1 and (j != p or vpar(v) == 1) else 0
def cap(v: Nat) -> Real:
    return real(n) if vpar(v) == 1 else 1
@table(nv, n)
def na(v: Nat, j: Nat) -> Nat:
    return vi(bxor(rep(v), nmask(pivot(v), j)))
@table(rounds(), nv)
def hi(r: Nat, v: Nat) -> Real:
    return 1 if v == 0 else min(given(r, v, 1, cap(v)), sum(
        (hi(r, na(v, j + 6 * i)) * hi(r, vi(nmask(pivot(v), j + 6 * i))) if na(v, j + 6 * i) < v and vi(nmask(pivot(v), j + 6 * i)) < v
         else cap(na(v, j + 6 * i)) * cap(vi(nmask(pivot(v), j + 6 * i)))) if j + 6 * i < n and active(v, pivot(v), j + 6 * i) == 1 else 0
        for i in range(n // 6 + 1) for j in range(6)))  # Short loops stay on one core.

# ---- A row is an inequality: 0 <= the sum over j < len(r) of sign(r, j) * x(A xor B) * x(B), with A = rep(src(r)) and B = mask(r, j).
# It is Newman's if depth(r) is 0, and otherwise Ginibre's, for a product of that many factors.
def dsrc(r: Nat) -> Nat: ...
def depth(r: Nat) -> Nat: ...
def signs(r: Nat) -> Nat: ...
def packed(b: Nat, r: Nat) -> Nat: ...
nR = first(nG())
@table(nR)
def src(r: Nat) -> Nat:
    return dsrc(0) if r == 0 else (src(r - 1) + dsrc(r)) % nv
def deposit(fuel: Nat, a: Nat, within: Nat, without: Nat) -> Nat:
    return 0 if fuel == 0 else within % 2 + 2 * deposit(fuel - 1, a // 2, within // 2, without) if a % 2 == 1 else without % 2 + 2 * deposit(fuel - 1, a // 2, within, without // 2)
def unpack(r: Nat, start: Nat, size: Nat) -> Nat:
    return sum(packed(start + b, r) * pw(8 * b) for b in range(size))
@table(nR, 7)
def site(r: Nat, i: Nat) -> Nat:
    return 0 if i > depth(r) else nthbit(n, deposit(n, rep(src(r)), unpack(r, 0, 3), unpack(r, 3, 3)), i)
@table(nR)
def mult(r: Nat) -> Real:
    return exp(8 - unpack(r, 6, 2) / 1500)
@table(nR)
def corners(r: Nat) -> Nat:
    return deposit(n, rep(src(r)) - (1 - vpar(src(r))) * pw(site(r, 0)), unpack(r, 8, 8) // 2, 0) if depth(r) == 0 else unpack(r, 8, 8)
def len(r: Nat) -> Nat:
    return n + 1 if depth(r) == 0 else pw(depth(r))
def gmask(r: Nat, k: Nat, j: Nat) -> Nat:
    return 0 if k == 0 else gmask(r, k - 1, j) if j < pw(k - 1) else bxor(gmask(r, k - 1, j - pw(k - 1)), two(site(r, 0), site(r, k)))
def gsign(r: Nat, k: Nat, j: Nat) -> Nat:
    return 0 if k == 0 else gsign(r, k - 1, j) if j < pw(k - 1) else gsign(r, k - 1, j - pw(k - 1)) + bit(signs(r), k - 1)
def mask(r: Nat, j: Nat) -> Nat:
    return (nmask(site(r, 0), j) if j < n else 0) if depth(r) == 0 else gmask(r, depth(r), j)
# 0 stands for plus, 1 for minus, and 2 for a term that is absent.
def sgn(r: Nat, j: Nat) -> Nat:
    return ((0 if active(src(r), site(r, 0), j) == 1 else 2) if j < n else 1) if depth(r) == 0 else gsign(r, depth(r), j) % 2
def fa(r: Nat, j: Nat) -> Nat:
    return vi(bxor(rep(src(r)), mask(r, j)))
def fb(r: Nat, j: Nat) -> Nat:
    return vi(mask(r, j))
# Each product is replaced by its tangent plane at a corner (ca, cb) of the box of round t.
def coef(r: Nat, j: Nat) -> Real:
    s = sgn(r, j)
    return mult(r) if s == 0 else -mult(r) if s == 1 else 0
def ca(t: Nat, r: Nat, j: Nat) -> Real:
    return hi(t, fa(r, j)) if bit(corners(r), j) == 1 else lo(t, fa(r, j))
def cb(t: Nat, r: Nat, j: Nat) -> Real:
    return hi(t, fb(r, j)) if bit(corners(r), j) == sgn(r, j) else lo(t, fb(r, j))
def unknown(r: Nat, e: Nat) -> Nat:
    return fa(r, e) if e < len(r) else fb(r, e - len(r))
def slope(t: Nat, r: Nat, e: Nat) -> Real:
    return coef(r, e) * cb(t, r, e) if e < len(r) else coef(r, e - len(r)) * ca(t, r, e - len(r))

# ---- A radix sort of all entries (r, e) by their unknown. The proof uses only the assertion about `found`.
@table(nR + 1)
def offset(r: Nat) -> Nat:
    return 0 if r == 0 else offset(r - 1) + 2 * len(r - 1)
M = offset(nR)
blocks = M // 384 + 1
def offset_at(fuel: Nat, a: Nat, b: Nat, x: Nat) -> Nat:
    return a if fuel == 0 else a if b <= a + 1 else offset_at(fuel - 1, (a + b) // 2, b, x) if offset((a + b) // 2) <= x else offset_at(fuel - 1, a, (a + b) // 2, x)
@table(M)
def keys0(i: Nat) -> Nat:
    r = offset_at(40, 0, nR, i)
    return unknown(r, i - offset(r)) * 4294967296 + r * 128 + (i - offset(r))
def hit0(i: Nat, d: Nat) -> Nat:
    return 1 if keys0(i) // 4294967296 % 71 == d else 0
@table(71 * blocks)
def cell0(c: Nat) -> Nat:
    start = c // 71 * 384
    return sum(hit0(start + j, c % 71) for j in range(min(384, M - start)))
@table(71 * blocks + 1)
def before0(c: Nat) -> Nat:
    return 0 if c == 0 else before0(c - 1) + cell0((c - 1) % blocks * 71 + (c - 1) // blocks)
def before0_at(fuel: Nat, a: Nat, b: Nat, x: Nat) -> Nat:
    return a if fuel == 0 else a if b <= a + 1 else before0_at(fuel - 1, (a + b) // 2, b, x) if before0((a + b) // 2) <= x else before0_at(fuel - 1, a, (a + b) // 2, x)
def scan0(fuel: Nat, i: Nat, d: Nat, k: Nat) -> Nat:
    return 0 if fuel == 0 else keys0(i) if k < hit0(i, d) else scan0(fuel - 1, i + 1, d, k - hit0(i, d))
@table(M)
def keys1(i: Nat) -> Nat:
    c = before0_at(40, 0, 71 * blocks, i)
    return scan0(384, c % blocks * 384, c // blocks, i - before0(c))
# Left out here: 34 repetitive lines, which define hit1, cell1, before1, before1_at, scan1, keys2, hit2, cell2, before2, before2_at, scan2, keys3.

def sorted(i: Nat) -> Nat:
    return 0 if i == 0 else keys3(i - 1) + 1
def sorted_at(fuel: Nat, a: Nat, b: Nat, x: Nat) -> Nat:
    return a if fuel == 0 else a if b <= a + 1 else sorted_at(fuel - 1, (a + b) // 2, b, x) if sorted((a + b) // 2) <= x else sorted_at(fuel - 1, a, (a + b) // 2, x)
@table(nv + 1)
def begins(v: Nat) -> Nat:
    return sorted_at(40, 0, M + 1, v * 4294967296)
def seek(v: Nat, r: Nat, e: Nat) -> Nat:
    return sorted_at(40, begins(v), begins(v + 1) + 1, v * 4294967296 + r * 128 + e)
def erow(i: Nat) -> Nat:
    return (sorted(i + 1) - 1) % 4294967296 // 128
def epos(i: Nat) -> Nat:
    return (sorted(i + 1) - 1) % 128
def found(g: Nat, r: Nat, e: Nat) -> Nat:
    v = unknown(r, e)
    i = seek(v, r, e)
    return 1 if v < nv and seek(v, first(g), 0) <= i and i < seek(v, first(g + 1), 0) and erow(i) == r and epos(i) == e else 0
def goodrow(g: Nat, r: Nat) -> Nat:
    return 1 if src(r) < nv and all(found(g, r, e) == 1 for e in range(len(r) + len(r))) and (
        site(r, 0) < n and bit(rep(src(r)), site(r, 0)) == 1 or site(r, 0) == n and vpar(src(r)) == 1 if depth(r) == 0
        else all(site(r, i) < n for i in range(depth(r) + 1))) else 0
assert all(goodrow(g, first(g) + k) == 1 for g in range(nG()) for k in range(first(g + 1) - first(g)))

# ---- Each group gives a linear form that is nonnegative, and its maximum over the box gives the claim.
def entry(g: Nat, v: Nat, i: Nat) -> Real:
    r = erow(i)
    e = epos(i)
    return slope(stage(g), r, e) if first(g) <= r and r < first(g + 1) and e < len(r) + len(r) and unknown(r, e) == v and seek(v, r, e) == i else 0
def gather(g: Nat, v: Nat) -> Real:
    start = seek(v, first(g), 0)
    return sum(entry(g, v, start + j) for j in range(seek(v, first(g + 1), 0) - start))
def offcut(t: Nat, r: Nat) -> Real:
    return sum(coef(r, j) * ca(t, r, j) * cb(t, r, j) for j in range(len(r)))
@table(nG())
def constant(g: Nat) -> Real:
    return sum(offcut(stage(g), first(g) + k) for k in range(first(g + 1) - first(g))) + nu(g) * n
def own(g: Nat, v: Nat) -> Real:
    return (gather(g, v) + nu(g) * singles(v) - (constant(g) if v == 0 else 0)
            + sum(lam(g, vpar(v), k) * equation(v, k) for k in range(min(used(g, vpar(v)), nq()))))
@table(ns(), nv)
def shared(g: Nat, v: Nat) -> Real:
    return own(g, v)
def direction(g: Nat) -> Real:
    return 1 if upper(g) == 1 else -1
def most(g: Nat, v: Nat) -> Real:
    c = own(g, v) + sum(alpha(g, k) * shared(ref(g, k), v) for k in range(nref(g))) + (direction(g) if v == target(g) else 0)
    return max(c * lo(stage(g), v), c * hi(stage(g), v))
assert all(g < ns() or target(g) < nv and all(0 <= alpha(g, k) and ref(g, k) < nG() and stage(ref(g, k)) == stage(g) for k in range(nref(g)))
           and sum(most(g, v) for v in range(nv)) <= direction(g) * claim(g) for g in range(nG()))

# The contradiction: the moment of the empty set, which is 1, is below 1.
assert ns() < nG() and target(ns()) == 0 and upper(ns()) == 1 and show(claim(ns())) < 1
# The index `support` lists each nonzero term once.
assert all(all(nonzero(b, d) < nonzero(b, pw(ni())) and support(b, nonzero(b, d)) == d or sides(1, b, d) == 0 for d in range(pw(ni())))
           and all(support(b, j) < pw(ni()) and nonzero(b, support(b, j)) == j for j in range(nonzero(b, pw(ni())))) for b in range(H))
```

The certificate's arrays, by value or by size: h = 12; ni = 8; coord: 32 × 3; nb = [36, 24]; eu: 120; ev: 120; ed: 120; lu: 120; lv: 120; leaving: 32 × 3; entering: 32 × 3; nq = 125; needed = [77, 125]; qg: 2 × 125; qb: 2 × 125 × 2; nc = 10; inside = [0, 1, 3, 6, 7, 22, 24, 25, 30, 60]; qc: 2 × 125 × 2; ng = 48; nm = 298; axis: 298 × 3; mirror: 298 × 3; shift: 298 × 3; perm: 298 × 32; eperm: 48 × 60; nG = 706; ns = 50; rounds = 27; first: 707; stage: 706; target: 706; upper: 706; used: 706 × 2; nref: 706; ref: 706 × 2; slot: 352744; why: 27 × 83 × 2; ranked: 277 × 2; dsrc: 3876374; depth: 3876374; signs: 3876374; packed: 16 × 3876374; claim: 706; nu: 706; alpha: 706 × 2; lam: 706 × 2 × 125.

The calls to `show` printed:

```text
[0.9999996864052242973031071 +/- 4.95e-26]
```

## Proof

Comments that start with `-->` or `/->` are Lean's own output: what is new in the first goal and its hypotheses before the next tactic, apart from very long entries. In them, … is a subterm that hasn't changed since that goal or hypothesis was last shown.

```lean
/-! ## Part 1. Correlation inequalities for a finite ferromagnet -/

noncomputable section
namespace Ising
open Finset

def sp (u : ℤˣ) : ℝ := ((u : ℤ) : ℝ)
@[simp] lemma sp_mul (u v : ℤˣ) : sp (u * v) = sp u * sp v := by simp [sp]
@[simp] lemma sp_one : sp 1 = 1 := by simp [sp]
@[simp] lemma sp_neg (u : ℤˣ) : sp (-u) = -sp u := by simp [sp]
lemma sp_cases (u : ℤˣ) : sp u = 1 ∨ sp u = -1 := by
  rcases Int.units_eq_one_or u with h | h <;> simp [h]
@[simp] lemma sp_sq (u : ℤˣ) : sp u * sp u = 1 := by
  rcases sp_cases u with h | h <;> simp [h]
@[simp] lemma sp_abs (u : ℤˣ) : |sp u| = 1 := by
  rcases sp_cases u with h | h <;> simp [h]
lemma bond_pos {t : ℝ} (h0 : 0 ≤ t) (h1 : t < 1) (u v : ℤˣ) : 0 < 1 + t * (sp u * sp v) := by
  rcases sp_cases u with h | h <;> rcases sp_cases v with k | k <;> rw [h, k] <;> linarith

section Finite
variable {ι : Type}

/-- The Boltzmann weights of ferromagnets with pair interactions. -/
inductive Ferro : ((ι → ℤˣ) → ℝ) → Prop
  | one : Ferro fun _ => 1
  | bond {ρ} (u v : ι) (t : ℝ) : 0 ≤ t → t < 1 → Ferro ρ →
      Ferro fun σ => (1 + t * (sp (σ u) * sp (σ v))) * ρ σ

lemma Ferro.pos {ρ : (ι → ℤˣ) → ℝ} (h : Ferro ρ) (σ) : 0 < ρ σ := by
  induction h with
  --> ⊢ 0 < (fun x => 1) σ
  | one => exact one_pos
  --> u v : ι;  t : ℝ;  h0 : 0 ≤ t;  h1 : t < 1;  a✝ : Ferro ρ✝;  ih : 0 < ρ✝ σ
  --> ⊢ 0 < (fun σ => (1 + t * (sp (σ u) * sp (σ v))) * ρ✝ σ) σ
  | bond u v t h0 h1 _ ih => exact mul_pos (bond_pos h0 h1 _ _) ih

lemma Ferro.even {ρ : (ι → ℤˣ) → ℝ} (h : Ferro ρ) (σ) : ρ (-σ) = ρ σ := by
  induction h with
  --> ⊢ (fun x => 1) (-σ) = (fun x => 1) σ
  | one => rfl
  --> u v : ι;  t : ℝ;  h0 : 0 ≤ t;  h1 : t < 1;  a✝ : Ferro ρ✝;  ih : ρ✝ (-σ) = ρ✝ σ
  --> ⊢ (fun σ => (1 + t * (sp (σ u) * sp (σ v))) * ρ✝ σ) (-σ) = (fun σ => (1 + t * (sp (σ u) * sp (σ v))) * ρ✝ σ) σ
  | bond u v t h0 h1 _ ih => simp [ih]

lemma Ferro.prod {κ : Type} {ρ : (ι → ℤˣ) → ℝ} (h : Ferro ρ) (s : Finset κ) (u v : κ → ι) (t : κ → ℝ)
    (ht : ∀ b, 0 ≤ t b ∧ t b < 1) :
    Ferro fun σ => (∏ b ∈ s, (1 + t b * (sp (σ (u b)) * sp (σ (v b))))) * ρ σ := by
  classical
  induction s using Finset.induction_on with
  --> ⊢ Ferro fun σ => (∏ b ∈ ∅, (1 + t b * (sp (σ (u b)) * sp (σ (v b))))) * ρ σ
  | empty => simpa using h
  | insert b s hb ih =>
    --> b : κ;  hb : b ∉ s;  ih : Ferro fun σ => (∏ b ∈ s, (1 + t b * (sp (σ (u b)) * sp (σ (v b))))) * ρ σ
    --> ⊢ Ferro fun σ => (∏ b ∈ insert b s, (1 + t b * (sp (σ (u b)) * sp (σ (v b))))) * ρ σ
    simpa only [prod_insert hb, mul_assoc] using Ferro.bond (u b) (v b) (t b) (ht b).1 (ht b).2 ih

def IsChar (χ : (ι → ℤˣ) → ℝ) : Prop := ∀ a b, χ (a * b) = χ a * χ b
lemma IsChar.mul {χ ψ : (ι → ℤˣ) → ℝ} (h : IsChar χ) (k : IsChar ψ) : IsChar fun σ => χ σ * ψ σ := by
  intro a b; simp only [h a b, k a b]; /-> a b : ι → ℤˣ  ⊢ χ a * χ b * (ψ a * ψ b) = χ a * ψ a * (χ b * ψ b) -/ ring
lemma isChar_sp (u : ι) : IsChar fun σ => sp (σ u) := fun a b => by simp

variable [Fintype ι] [DecidableEq ι]

lemma sum_shift (f : (ι → ℤˣ) → ℝ) (a) : ∑ σ, f (a * σ) = ∑ σ, f σ :=
  Equiv.sum_comp (Equiv.mulLeft a) f

lemma sum_odd (f : (ι → ℤˣ) → ℝ) (a) (h : ∀ σ, f (a * σ) = -f σ) : ∑ σ, f σ = 0 := by
  have := sum_shift f a
  --> this : ∑ σ, f (a * σ) = ∑ σ, f σ
  simp only [h, sum_neg_distrib] at this; /-> this : -∑ x, f x = ∑ x, f x -/ linarith

/-- The configurations that agree along the listed pairs. -/
def Agree (P : List (ι × ι)) (τ : ι → ℤˣ) : Prop := ∀ e ∈ P, τ e.1 = τ e.2
open Classical in
def ind (P : List (ι × ι)) (τ : ι → ℤˣ) : ℝ := if Agree P τ then 1 else 0

lemma char_sum {χ : (ι → ℤˣ) → ℝ} (hχ : IsChar χ) (P) :
    (∀ τ, Agree P τ → χ τ = 1) ∨ ∑ τ, ind P τ * χ τ = 0 := by
  refine or_iff_not_imp_right.2 fun h a ha => mul_right_cancel₀ h ?_
  --> h : ¬∑ τ, ind P τ * χ τ = 0;  a : ι → ℤˣ;  ha : Agree P a
  --> ⊢ χ a * ∑ τ, ind P τ * χ τ = 1 * ∑ τ, ind P τ * χ τ
  rw [one_mul, mul_sum, ← sum_shift (fun τ => ind P τ * χ τ) a]
  --> ⊢ ∑ i, χ a * (ind P i * χ i) = ∑ σ, ind P (a * σ) * χ (a * σ)
  refine sum_congr rfl fun τ _ => ?_
  --> τ : ι → ℤˣ;  x✝ : τ ∈ univ  ⊢ χ a * (ind P τ * χ τ) = ind P (a * τ) * χ (a * τ)
  have : Agree P (a * τ) ↔ Agree P τ := forall₂_congr fun e he => by simp [ha e he]
  by_cases k : Agree P τ <;> simp [ind, this, k, hχ a τ]

lemma char_sum_nonneg {χ : (ι → ℤˣ) → ℝ} (hχ : IsChar χ) (P) : 0 ≤ ∑ τ, ind P τ * χ τ := by
  rcases char_sum hχ P with h | h
  --> h : ∀ (τ : ι → ℤˣ), Agree P τ → χ τ = 1
  · exact sum_nonneg fun τ _ => by by_cases k : Agree P τ <;> simp [ind, k, h]
  --> h : ∑ τ, ind P τ * χ τ = 0
  · exact h.ge

/-- Two replicas: `χ` acts on the first, and `k` on their product. -/
def dbl (ρ χ k : (ι → ℤˣ) → ℝ) : ℝ := ∑ τ, ∑ σ, ρ σ * ρ (σ * τ) * χ σ * k τ

/-- The switching lemma, in the form that gives both Ginibre's and Newman's inequalities. -/
lemma switching {ρ : (ι → ℤˣ) → ℝ} (hρ : Ferro ρ) (χ₀ k : (ι → ℤˣ) → ℝ) (h₀ : IsChar χ₀)
    (hk : ∀ P, (∀ τ, Agree P τ → χ₀ τ = 1) → 0 ≤ ∑ τ, ind P τ * k τ) : 0 ≤ dbl ρ χ₀ k := by
  suffices ∀ P χ, IsChar χ → (∀ τ, Agree P τ → χ τ = χ₀ τ) → 0 ≤ dbl ρ χ fun τ => ind P τ * k τ by
    --> this : ∀ (P : List (ι × ι)) (χ : (ι → ℤˣ) → ℝ), IsChar χ → (∀ (τ : ι → ℤˣ), Agree P τ → χ τ = χ₀ τ) → 0 ≤ dbl ρ χ fun τ => ind P τ * k τ
    simpa [ind, Agree] using this [] χ₀ h₀ fun _ _ => rfl
  induction hρ with
  | one =>
    --> ⊢ ∀ (P : List (ι × ι)) (χ : (ι → ℤˣ) → ℝ), IsChar χ → … → 0 ≤ dbl (fun x => 1) χ fun τ => ind P τ * k τ
    intro P χ hχ hP
    --> P : List (ι × ι);  χ : (ι → ℤˣ) → ℝ;  hχ : IsChar χ;  hP : ∀ (τ : ι → ℤˣ), Agree P τ → χ τ = χ₀ τ
    simp only [dbl, one_mul, ← sum_mul, ← mul_sum]
    --> ⊢ 0 ≤ (∑ i, χ i) * ∑ i, ind P i * k i
    rcases char_sum hχ [] with h | h
    --> h : ∀ (τ : ι → ℤˣ), Agree [] τ → χ τ = 1
    · have h' : ∀ τ, χ τ = 1 := fun τ => h τ (by simp [Agree])
      exact mul_nonneg (sum_nonneg fun σ _ => by simp [h']) (hk P fun τ hτ => by rw [← hP τ hτ, h'])
    --> h : ∑ τ, ind [] τ * χ τ = 0
    · simp [ind, Agree] at h; /-> h : ∑ x, χ x = 0 -/ simp [h]
  | @bond ρ u v t h0 h1 _ ih =>
    --> u v : ι;  t : ℝ;  h0 : 0 ≤ t;  h1 : t < 1
    --> ih : ∀ (P : List (ι × ι)) (χ : (ι → ℤˣ) → ℝ), IsChar χ → (∀ (τ : ι → ℤˣ), Agree P τ → χ τ = χ₀ τ) → 0 ≤ dbl ρ χ fun τ => ind P τ * k τ
    --> ⊢ ∀ (P : List (ι × ι)) (χ : (ι → ℤˣ) → ℝ), IsChar χ → … → 0 ≤ dbl (fun σ => (1 + t * (sp (σ u) * sp (σ v))) * ρ σ) χ fun τ => ind P τ * k τ
    intro P χ hχ hP
    --> P : List (ι × ι);  χ : (ι → ℤˣ) → ℝ;  hχ : IsChar χ;  hP : ∀ (τ : ι → ℤˣ), Agree P τ → χ τ = χ₀ τ
    have hc : ∀ τ, Agree ((u, v) :: P) τ ↔ τ u = τ v ∧ Agree P τ := fun τ => List.forall_mem_cons
    have a := ih P χ hχ hP
    --> a : 0 ≤ dbl ρ χ fun τ => ind P τ * k τ
    have b := ih ((u, v) :: P) χ hχ fun τ hτ => hP τ ((hc τ).1 hτ).2
    --> b : 0 ≤ dbl ρ χ fun τ => ind ((u, v) :: P) τ * k τ
    have c := ih ((u, v) :: P) _ (hχ.mul ((isChar_sp u).mul (isChar_sp v))) fun τ hτ => by
      --> τ : ι → ℤˣ;  hτ : Agree ((u, v) :: P) τ  ⊢ χ τ * (sp (τ u) * sp (τ v)) = χ₀ τ
      simp [((hc τ).1 hτ).1, hP τ ((hc τ).1 hτ).2]
    --> c : 0 ≤ dbl ρ (fun σ => χ σ * (sp (σ u) * sp (σ v))) fun τ => ind ((u, v) :: P) τ * k τ
    have ht : 0 ≤ 1 - t ^ 2 := by nlinarith
    refine (add_nonneg (add_nonneg (mul_nonneg ht a) (mul_nonneg (by positivity : 0 ≤ 2 * t ^ 2) b))
      (mul_nonneg (by positivity : 0 ≤ 2 * t) c)).trans_eq ?_
    --> ⊢ ((((1 - t ^ 2) * dbl ρ χ fun τ => ind P τ * k τ) + 2 * t ^ 2 * dbl ρ χ fun τ => ind ((u, v) :: P) τ * k τ) + 2 * t * dbl ρ (fun σ => χ σ * (sp (σ u) * sp (σ v))) fun τ => ind ((u, v) :: P) τ * k τ) = …
    simp only [dbl, mul_sum, ← sum_add_distrib]
    --> ⊢ ∑ x, ∑ x_1, ((1 - t ^ 2) * (ρ x_1 * ρ (x_1 * x) * χ x_1 * (ind P x * k x)) + 2 * t ^ 2 * (ρ x_1 * ρ (x_1 * x) * χ x_1 * (ind ((u, v) :: P) x * k x)) + 2 * t * (ρ x_1 * ρ (x_1 * x) * (χ x_1 * (sp (x_1 u) * sp (x_1 v))) * (ind ((u, v) :: P) x * k x))) = ∑ x, ∑ x_1, (1 + t * (sp (x_1 u) * sp (x_1 v))) * ρ x_1 * ((1 + t * (sp ((x_1 * x) u) * sp ((x_1 * x) v))) * ρ (x_1 * x)) * χ x_1 * (ind P x * k x)
    refine sum_congr rfl fun τ _ => sum_congr rfl fun σ _ => ?_
    --> τ : ι → ℤˣ;  x✝¹ : τ ∈ univ;  σ : ι → ℤˣ;  x✝ : σ ∈ univ
    --> ⊢ (1 - t ^ 2) * (ρ σ * ρ (σ * τ) * χ σ * (ind P τ * k τ)) + 2 * t ^ 2 * (ρ σ * ρ (σ * τ) * χ σ * (ind ((u, v) :: P) τ * k τ)) + 2 * t * (ρ σ * ρ (σ * τ) * (χ σ * (sp (σ u) * sp (σ v))) * (ind ((u, v) :: P) τ * k τ)) = (1 + t * (sp (σ u) * sp (σ v))) * ρ σ * ((1 + t * (sp ((σ * τ) u) * sp ((σ * τ) v))) * ρ (σ * τ)) * χ σ * (ind P τ * k τ)
    have : ind ((u, v) :: P) τ = (1 + sp (τ u) * sp (τ v)) / 2 * ind P τ := by
      by_cases k : Agree P τ <;> rcases Int.units_eq_one_or (τ u) with h | h <;>
        rcases Int.units_eq_one_or (τ v) with h' | h' <;> simp [ind, hc, k, h, h']
    simp only [this, Pi.mul_apply, sp_mul]
    --> ⊢ … + 2 * t ^ 2 * (ρ σ * ρ (σ * τ) * χ σ * ((1 + sp (τ u) * sp (τ v)) / 2 * ind P τ * k τ)) + 2 * t * (… * ((1 + sp (τ u) * sp (τ v)) / 2 * ind P τ * k τ)) = … * ((1 + t * (sp (σ u) * sp (τ u) * (sp (σ v) * sp (τ v)))) * ρ (σ * τ)) * χ σ * (ind P τ * k τ)
    rcases sp_cases (σ u) with h | h <;> rcases sp_cases (σ v) with h' | h' <;> rw [h, h'] <;> ring

def Z (ρ f : (ι → ℤˣ) → ℝ) : ℝ := ∑ σ, ρ σ * f σ

lemma Ferro.Z_pos {ρ : (ι → ℤˣ) → ℝ} (h : Ferro ρ) : 0 < Z ρ fun _ => 1 :=
  sum_pos (fun σ _ => by simpa using h.pos σ) univ_nonempty

lemma dbl_char (ρ χ : (ι → ℤˣ) → ℝ) {ψ} (h : IsChar ψ) :
    dbl ρ χ ψ = Z ρ (fun σ => χ σ * ψ σ) * Z ρ ψ := by
  rw [dbl, sum_comm, Z, sum_mul]
  --> ⊢ ∑ y, ∑ x, ρ y * ρ (y * x) * χ y * ψ x = ∑ i, ρ i * (χ i * ψ i) * Z ρ ψ
  refine sum_congr rfl fun σ _ => ?_
  --> σ : ι → ℤˣ;  x✝ : σ ∈ univ  ⊢ ∑ x, ρ σ * ρ (σ * x) * χ σ * ψ x = ρ σ * (χ σ * ψ σ) * Z ρ ψ
  rw [← sum_shift _ σ, Z, mul_sum]
  --> ⊢ ∑ σ_1, ρ σ * ρ (σ * (σ * σ_1)) * χ σ * ψ (σ * σ_1) = ∑ i, ρ σ * (χ σ * ψ σ) * (ρ i * ψ i)
  refine sum_congr rfl fun τ _ => ?_
  --> τ : ι → ℤˣ;  x✝ : τ ∈ univ
  --> ⊢ ρ σ * ρ (σ * (σ * τ)) * χ σ * ψ (σ * τ) = ρ σ * (χ σ * ψ σ) * (ρ τ * ψ τ)
  have : σ * (σ * τ) = τ := by funext i; /-> i : ι  ⊢ (σ * (σ * τ)) i = τ i -/ simp [← mul_assoc]
  rw [this, h]; /-> ⊢ ρ σ * ρ τ * χ σ * (ψ σ * ψ τ) = ρ σ * (χ σ * ψ σ) * (ρ τ * ψ τ) -/ ring

lemma dbl_sum {κ : Type} (ρ χ : (ι → ℤˣ) → ℝ) (s : Finset κ) (c : κ → ℝ) (ψ : κ → (ι → ℤˣ) → ℝ) :
    dbl ρ χ (fun τ => ∑ j ∈ s, c j * ψ j τ) = ∑ j ∈ s, c j * dbl ρ χ (ψ j) := by
  simp only [dbl, mul_sum]
  --> ⊢ ∑ x, ∑ x_1, ∑ i ∈ s, ρ x_1 * ρ (x_1 * x) * χ x_1 * (c i * ψ i x) = ∑ j ∈ s, ∑ x, ∑ i, c j * (ρ i * ρ (i * x) * χ i * ψ j x)
  rw [sum_comm (s := s)]; refine sum_congr rfl fun _ _ => ?_
  --> x✝¹ : ι → ℤˣ;  x✝ : x✝¹ ∈ univ
  --> ⊢ ∑ x, ∑ i ∈ s, ρ x * ρ (x * x✝¹) * χ x * (c i * ψ i x✝¹) = ∑ x ∈ s, ∑ i, c x * (ρ i * ρ (i * x✝¹) * χ i * ψ x x✝¹)
  rw [sum_comm (s := s)]; /-> ⊢ … = ∑ y, ∑ x ∈ s, c x * (ρ y * ρ (y * x✝¹) * χ y * ψ x x✝¹) -/ exact sum_congr rfl fun _ _ => sum_congr rfl fun _ _ => by ring

theorem ginibre {κ : Type} {ρ χ : (ι → ℤˣ) → ℝ} (hρ : Ferro ρ) (hχ : IsChar χ) (s : Finset κ)
    (c : κ → ℝ) (ψ : κ → (ι → ℤˣ) → ℝ) (hψ : ∀ j, IsChar (ψ j)) (h : ∀ τ, 0 ≤ ∑ j ∈ s, c j * ψ j τ) :
    0 ≤ ∑ j ∈ s, c j * (Z ρ (fun σ => χ σ * ψ j σ) * Z ρ (ψ j)) := by
  have := switching hρ χ (fun τ => ∑ j ∈ s, c j * ψ j τ) hχ fun P _ =>
    sum_nonneg fun τ _ => mul_nonneg (by unfold ind; split_ifs <;> simp) (h τ)
  --> this : 0 ≤ dbl ρ χ fun τ => ∑ j ∈ s, c j * ψ j τ
  simpa only [dbl_sum, dbl_char _ _ (hψ _)] using this

theorem newman {κ : Type} {ρ χ : (ι → ℤˣ) → ℝ} (hρ : Ferro ρ) (s : Finset κ) (p : ι) (v : κ → ι)
    (hχ : ∀ σ, χ σ = sp (σ p) * ∏ i ∈ s, sp (σ (v i))) :
    Z ρ χ * Z ρ (fun _ => 1) ≤ ∑ i ∈ s,
      Z ρ (fun σ => χ σ * (sp (σ (v i)) * sp (σ p))) * Z ρ fun σ => sp (σ (v i)) * sp (σ p) := by
  classical
  have hc : IsChar χ := fun a b => by simp [hχ, prod_mul_distrib]; /-> a b : ι → ℤˣ  ⊢ sp (a p) * sp (b p) * ((∏ x ∈ s, sp (a (v x))) * ∏ x ∈ s, sp (b (v x))) = (sp (a p) * ∏ x ∈ s, sp (a (v x))) * (sp (b p) * ∏ x ∈ s, sp (b (v x))) -/ ring
  have hp := fun i => (isChar_sp (v i)).mul (isChar_sp p)
  --> hp : ∀ (i : κ), IsChar fun σ => sp (σ (v i)) * sp (σ p)
  have := switching hρ χ (fun τ => (∑ i ∈ s, 1 * (sp (τ (v i)) * sp (τ p))) - 1) hc fun P hP => by
    --> P : List (ι × ι);  hP : ∀ (τ : ι → ℤˣ), Agree P τ → χ τ = 1
    --> ⊢ 0 ≤ ∑ τ, ind P τ * (∑ i ∈ s, 1 * (sp (τ (v i)) * sp (τ p)) - 1)
    obtain ⟨i, hi, hv⟩ : ∃ i ∈ s, ∀ τ, Agree P τ → τ (v i) = τ p := by
      by_contra hn
      --> hn : ¬∃ i ∈ s, ∀ (τ : ι → ℤˣ), Agree P τ → τ (v i) = τ p  ⊢ False
      have := hP (fun u => if ∀ τ, Agree P τ → τ u = τ p then -1 else 1) fun e he =>
        if_congr (forall₂_congr fun τ hτ => by rw [hτ e he]) rfl rfl
      --> this : (χ fun u => if ∀ (τ : ι → ℤˣ), Agree P τ → τ u = τ p then -1 else 1) = 1
      rw [hχ, prod_eq_one fun i hi => by rw [if_neg fun h => hn ⟨i, hi, h⟩, sp_one]] at this
      --> this : sp (if ∀ (τ : ι → ℤˣ), Agree P τ → τ p = τ p then -1 else 1) * 1 = 1
      norm_num at this
    simp only [mul_sub, sum_sub_distrib, mul_sum, one_mul, sub_nonneg]
    --> ⊢ ∑ x, ind P x * 1 ≤ ∑ x, ∑ i ∈ s, ind P x * (sp (x (v i)) * sp (x p))
    rw [sum_comm]
    --> ⊢ ∑ x, ind P x * 1 ≤ ∑ y ∈ s, ∑ x, ind P x * (sp (x (v y)) * sp (x p))
    refine le_trans (sum_le_sum fun τ _ => ?_) (single_le_sum (fun i _ => char_sum_nonneg (hp i) P) hi)
    --> τ : ι → ℤˣ;  x✝ : τ ∈ univ  ⊢ ind P τ * 1 ≤ ind P τ * (sp (τ (v i)) * sp (τ p))
    by_cases k : Agree P τ <;> simp [ind, k, hv]
  --> this : 0 ≤ dbl ρ χ fun τ => ∑ i ∈ s, 1 * (sp (τ (v i)) * sp (τ p)) - 1
  have e : ∀ k : (ι → ℤˣ) → ℝ, dbl ρ χ (fun τ => k τ - 1) = dbl ρ χ k - dbl ρ χ fun _ => 1 := fun k => by
    --> k : (ι → ℤˣ) → ℝ  ⊢ (dbl ρ χ fun τ => k τ - 1) = dbl ρ χ k - dbl ρ χ fun x => 1
    simp only [dbl, mul_sub, sum_sub_distrib]
  --> e : ∀ (k : (ι → ℤˣ) → ℝ), (dbl ρ χ fun τ => k τ - 1) = dbl ρ χ k - dbl ρ χ fun x => 1
  rw [e, dbl_sum, dbl_char _ _ (ψ := fun _ => 1) fun _ _ => by simp] at this
  --> this : 0 ≤ (∑ j ∈ s, 1 * dbl ρ χ fun τ => sp (τ (v j)) * sp (τ p)) - (Z ρ fun σ => χ σ * 1) * Z ρ fun x => 1
  simpa [dbl_char _ _ (hp _)] using this

/-- Griffiths: more bonds increase correlations. -/
lemma griffiths {κ : Type} {ρ χ : (ι → ℤˣ) → ℝ} (h : Ferro ρ) (hχ : IsChar χ) (s : Finset κ) (u v : κ → ι)
    (t : κ → ℝ) (ht : ∀ b, 0 ≤ t b ∧ t b < 1) :
    Z ρ χ / Z ρ (fun _ => 1) ≤ Z (fun σ => (∏ b ∈ s, (1 + t b * (sp (σ (u b)) * sp (σ (v b))))) * ρ σ) χ /
      Z (fun σ => (∏ b ∈ s, (1 + t b * (sp (σ (u b)) * sp (σ (v b))))) * ρ σ) fun _ => 1 := by
  classical
  induction s using Finset.induction_on with
  --> ⊢ (Z ρ χ / Z ρ fun x => 1) ≤ Z (fun σ => (∏ b ∈ ∅, …) * ρ σ) χ / Z (fun σ => (∏ b ∈ ∅, …) * ρ σ) fun x => 1
  | empty => simp
  | insert b s hb ih =>
    --> b : κ;  hb : b ∉ s
    --> ih : (Z ρ χ / Z ρ fun x => 1) ≤ Z (fun σ => (∏ b ∈ s, (1 + t b * (sp (σ (u b)) * sp (σ (v b))))) * ρ σ) χ / Z (fun σ => (∏ b ∈ s, (1 + t b * (sp (σ (u b)) * sp (σ (v b))))) * ρ σ) fun x => 1
    --> ⊢ (Z ρ χ / Z ρ fun x => 1) ≤ Z (fun σ => (∏ b ∈ insert b s, …) * ρ σ) χ / Z (fun σ => (∏ b ∈ insert b s, …) * ρ σ) fun x => 1
    refine ih.trans ?_
    --> ⊢ (Z (fun σ => (∏ b ∈ s, …) * ρ σ) χ / Z (fun σ => (∏ b ∈ s, …) * ρ σ) fun x => 1) ≤ Z (fun σ => (∏ b ∈ insert b s, (1 + t b * (sp (σ (u b)) * sp (σ (v b))))) * ρ σ) χ / Z (fun σ => (∏ b ∈ insert b s, (1 + t b * (sp (σ (u b)) * sp (σ (v b))))) * ρ σ) fun x => 1
    have f := h.prod s u v t ht
    --> f : Ferro fun σ => (∏ b ∈ s, (1 + t b * (sp (σ (u b)) * sp (σ (v b))))) * ρ σ
    rw [div_le_div_iff₀ f.Z_pos (h.prod _ u v t ht).Z_pos]
    --> ⊢ (… * …) ≤ Z (fun σ => (∏ b ∈ insert b s, (1 + t b * (sp (σ (u b)) * sp (σ (v b))))) * ρ σ) χ * Z (fun σ => (∏ b ∈ s, (1 + t b * (sp (σ (u b)) * sp (σ (v b))))) * ρ σ) fun x => 1
    have g := ginibre f (hχ.mul ((isChar_sp (u b)).mul (isChar_sp (v b)))) univ ![1, -1] ![fun _ => 1, fun σ => sp (σ (u b)) * sp (σ (v b))]
      (Fin.forall_fin_two.2 ⟨fun _ _ => by simp, (isChar_sp _).mul (isChar_sp _)⟩) fun τ => by
        --> τ : ι → ℤˣ  ⊢ 0 ≤ ∑ j, ![1, -1] j * ![fun x => 1, fun σ => sp (σ (u b)) * sp (σ (v b))] j τ
        rcases sp_cases (τ (u b)) with h | h <;> rcases sp_cases (τ (v b)) with k | k <;> simp [h, k]
    --> g : 0 ≤ ∑ j, ![1, -1] j * ((Z (fun σ => (∏ b ∈ s, (1 + t b * (sp (σ (u b)) * sp (σ (v b))))) * ρ σ) fun σ => χ σ * (sp (σ (u b)) * sp (σ (v b))) * ![fun x => 1, fun σ => sp (σ (u b)) * sp (σ (v b))] j σ) * Z (fun σ => (∏ b ∈ s, (1 + t b * (sp (σ (u b)) * sp (σ (v b))))) * ρ σ) (![fun x => 1, fun σ => sp (σ (u b)) * sp (σ (v b))] j))
    have sq : ∀ (x : ℝ) (a b : ℤˣ), x * (sp a * sp b) * (sp a * sp b) = x := fun x a b => by
      --> hb : b✝ ∉ s
      --> g : 0 ≤ ∑ j, ![1, -1] j * ((Z … fun σ => χ σ * (sp (σ (u b✝)) * sp (σ (v b✝))) * ![fun x => 1, fun σ => sp (σ (u b✝)) * sp (σ (v b✝))] j σ) * Z … (![fun x => 1, fun σ => sp (σ (u b✝)) * sp (σ (v b✝))] j))
      --> x : ℝ;  a b : ℤˣ  ⊢ x * (sp a * sp b) * (sp a * sp b) = x
      rw [← sp_mul, mul_assoc, sp_sq, mul_one]
    simp only [Fin.sum_univ_two, Matrix.cons_val_zero, Matrix.cons_val_one, mul_one, sq] at g
    --> g : 0 ≤ 1 * ((Z … fun σ => χ σ * (sp (σ (u b)) * sp (σ (v b)))) * Z … fun x => 1) + -1 * ((Z (fun σ => (∏ b ∈ s, (1 + t b * (sp (σ (u b)) * sp (σ (v b))))) * ρ σ) fun σ => χ σ) * Z (fun σ => (∏ b ∈ s, (1 + t b * (sp (σ (u b)) * sp (σ (v b))))) * ρ σ) …)
    have e : ∀ r f : (ι → ℤˣ) → ℝ, Z (fun σ => (1 + t b * (sp (σ (u b)) * sp (σ (v b)))) * r σ) f =
        Z r f + t b * Z r fun σ => f σ * (sp (σ (u b)) * sp (σ (v b))) := fun r f => by
      --> r f : (ι → ℤˣ) → ℝ
      --> ⊢ Z (fun σ => … * r σ) f = Z r f + t b * Z r fun σ => f σ * (sp (σ (u b)) * sp (σ (v b)))
      simp only [Z, mul_sum, ← sum_add_distrib]; /-> ⊢ ∑ x, (1 + t b * (sp (x (u b)) * sp (x (v b)))) * r x * f x = ∑ x, (r x * f x + t b * (r x * (f x * (sp (x (u b)) * sp (x (v b)))))) -/ exact sum_congr rfl fun _ _ => by ring
    simp only [prod_insert hb, mul_assoc, e, one_mul]
    nlinarith [mul_nonneg (ht b).1 g]

end Finite

/-! ## Part 2. The torus -/

section Torus
abbrev T (L : ℕ) := Fin 3 → ZMod L
variable {L : ℕ} [NeZero L]

def bond (t : Fin 3 → ℝ) (b : T L × Fin 3) (σ : T L → ℤˣ) : ℝ :=
  1 + t b.2 * (sp (σ b.1) * sp (σ (b.1 + Pi.single b.2 1)))
def gibbs (t : Fin 3 → ℝ) (σ : T L → ℤˣ) : ℝ := ∏ b, bond t b σ
def mag (σ : T L → ℤˣ) : ℝ := (∑ y, sp (σ y)) / L ^ 3
def Good (t : Fin 3 → ℝ) : Prop := ∀ k, 0 ≤ t k ∧ t k < 1

omit [NeZero L] in
lemma ferro_bonds {t} (ht : Good t) (s : Finset (T L × Fin 3)) : Ferro fun σ => ∏ b ∈ s, bond t b σ := by
  simpa [bond] using Ferro.one.prod s (·.1) (fun b => b.1 + Pi.single b.2 1) (fun b => t b.2) fun b => ht b.2
lemma ferro_gibbs {t} (ht : Good t) : Ferro (gibbs (L := L) t) := ferro_bonds ht univ

lemma Z_mag (ρ f : (T L → ℤˣ) → ℝ) :
    Z ρ (fun σ => f σ * mag σ) = (∑ y, Z ρ fun σ => f σ * sp (σ y)) / L ^ 3 := by
  simp only [Z, mag, sum_div, mul_sum]; rw [sum_comm]
  --> ⊢ ∑ y, ∑ x, ρ x * (f x * (sp (x y) / ↑L ^ 3)) = ∑ x, ∑ i, ρ i * (f i * sp (i x)) / ↑L ^ 3
  exact sum_congr rfl fun _ _ => sum_congr rfl fun _ _ => by ring

def motion (π : Fin 3 → Fin 3) (ε : Fin 3 → Bool) (a : T L) (x : T L) : T L :=
  fun k => a k + if ε k then -x (π k) else x (π k)

lemma invariant {t : Fin 3 → ℝ} {π : Fin 3 → Fin 3} (hπ : π.Injective) (ht : ∀ k, t (π k) = t k) (ε) (a : T L)
    (f : (T L → ℤˣ) → ℝ) (p : ℕ) :
    Z (gibbs t) (fun σ => f (σ ∘ motion π ε a) * mag σ ^ p) = Z (gibbs t) fun σ => f σ * mag σ ^ p := by
  have hb := hπ.bijective_of_finite
  --> hb : Function.Bijective π
  have hg : (motion π ε a).Bijective := Function.Injective.bijective_of_finite fun x y h => by
    --> x y : T L;  h : motion π ε a x = motion π ε a y  ⊢ x = y
    funext j; obtain ⟨k, rfl⟩ := hb.2 j
    --> k : Fin 3  ⊢ x (π k) = y (π k)
    have := congrFun h k
    --> this : motion π ε a x k = motion π ε a y k
    by_cases e : ε k <;> simpa [motion, e] using this
  refine Fintype.sum_bijective (· ∘ motion π ε a) hg.comp_right _ _ fun σ => ?_
  --> σ : T L → ℤˣ
  --> ⊢ gibbs t σ * (fun σ => f (σ ∘ motion π ε a) * mag σ ^ p) σ = gibbs t (σ ∘ motion π ε a) * (fun σ => f σ * mag σ ^ p) (σ ∘ motion π ε a)
  have h1 : mag (σ ∘ motion π ε a) = mag σ := by
    unfold mag; rw [← hg.sum_comp fun y => sp (σ y)]; /-> ⊢ (∑ y, sp ((σ ∘ motion π ε a) y)) / ↑L ^ 3 = (∑ i, sp (σ (motion π ε a i))) / ↑L ^ 3 -/ rfl
  have h2 : gibbs t (σ ∘ motion π ε a) = gibbs t σ := by
    simp only [gibbs, Fintype.prod_prod_type_right]
    --> ⊢ ∏ y, ∏ x, bond t (x, y) (σ ∘ motion π ε a) = ∏ y, ∏ x, bond t (x, y) σ
    rw [← hb.prod_comp]
    --> ⊢ ∏ i, ∏ x, bond t (x, π i) (σ ∘ motion π ε a) = ∏ y, ∏ x, bond t (x, y) σ
    refine prod_congr rfl fun k _ => ?_
    --> k : Fin 3;  x✝ : k ∈ univ  ⊢ ∏ x, bond t (x, π k) (σ ∘ motion π ε a) = ∏ x, bond t (x, k) σ
    have step : ∀ x, motion π ε a (x + Pi.single (π k) 1) =
        motion π ε a x + if ε k then -Pi.single k 1 else Pi.single k 1 := fun x => by
      --> x : T L
      --> ⊢ motion π ε a (x + Pi.single (π k) 1) = motion π ε a x + if ε k = true then -Pi.single k 1 else Pi.single k 1
      funext j
      --> j : Fin 3  ⊢ motion π ε a (x + Pi.single (π k) 1) j = (motion π ε a x + …) j
      by_cases hj : j = k
      --> hj : j = k
      · subst hj; /-> x✝ : j ∈ univ  ⊢ motion π ε a (x + Pi.single (π j) 1) j = (motion π ε a x + if ε j = true then -Pi.single j 1 else Pi.single j 1) j -/ by_cases e : ε j <;> simp [motion, e] <;> ring
      --> hj : ¬j = k
      · by_cases e : ε k <;> simp [motion, e, hj, hπ.ne hj]
    by_cases e : ε k
    --> e : ε k = true
    · refine Fintype.prod_bijective _ ((Equiv.addRight (-Pi.single k 1 : T L)).bijective.comp hg) _ _ fun x => ?_
      --> x : T L
      --> ⊢ bond t (x, π k) (σ ∘ motion π ε a) = bond t ((⇑(Equiv.addRight (-Pi.single k 1)) ∘ motion π ε a) x, k) σ
      simp [bond, step, e, ht, mul_comm]
    --> e : ¬ε k = true
    · exact Fintype.prod_bijective _ hg _ _ fun x => by simp [bond, step, e, ht]
  simp only [h1, h2]

def tnh (x : ℝ) : ℝ := 1 - 2 / (Real.exp (2 * x) + 1)
lemma tnh_good {x : ℝ} (h : 0 ≤ x) : 0 ≤ tnh x ∧ tnh x < 1 := by
  have := Real.one_le_exp (by positivity : 0 ≤ 2 * x)
  --> this : 1 ≤ Real.exp (2 * x)
  exact ⟨sub_nonneg.2 ((div_le_one (by positivity)).2 (by linarith)), sub_lt_self _ (by positivity)⟩
lemma exp_bond (x : ℝ) (u v : ℤˣ) :
    Real.exp (x * (sp u * sp v)) = Real.cosh x * (1 + tnh x * (sp u * sp v)) := by
  rw [← sp_mul, tnh, two_mul, Real.exp_add, Real.cosh_eq]
  --> ⊢ Real.exp (x * sp (u * v)) = (Real.exp x + Real.exp (-x)) / 2 * (1 + (1 - 2 / (Real.exp x * Real.exp x + 1)) * sp (u * v))
  rcases sp_cases (u * v) with h | h <;> simp only [h, mul_one, mul_neg, Real.exp_neg] <;> field_simp <;> ring

def boltz (K : Fin 3 → ℝ) (σ : T L → ℤˣ) : ℝ :=
  Real.exp (∑ b : T L × Fin 3, K b.2 * (sp (σ b.1) * sp (σ (b.1 + Pi.single b.2 1))))
lemma boltz_eq (K : Fin 3 → ℝ) : ∃ c > 0, ∀ σ : T L → ℤˣ, boltz K σ = c * gibbs (fun k => tnh (K k)) σ :=
  ⟨∏ b : T L × Fin 3, Real.cosh (K b.2), prod_pos fun _ _ => Real.cosh_pos _, fun σ => by
    --> ⊢ boltz K σ = (∏ b, Real.cosh (K b.2)) * gibbs (fun k => tnh (K k)) σ
    simp only [boltz, Real.exp_sum, exp_bond, prod_mul_distrib, gibbs, bond]⟩

def mean (ρ f : (T L → ℤˣ) → ℝ) : ℝ := Z ρ f / Z ρ fun _ => 1
lemma mean_scale {ρ ρ' : (T L → ℤˣ) → ℝ} {c : ℝ} (hc : 0 < c) (h : ∀ σ, ρ σ = c * ρ' σ) (f) :
    mean ρ f = mean ρ' f := by
  simp only [mean, Z, h, mul_assoc, ← mul_sum]; /-> ⊢ (c * ∑ i, ρ' i * f i) / (c * ∑ i, ρ' i * 1) = (∑ σ, ρ' σ * f σ) / ∑ x, ρ' x * 1 -/ exact mul_div_mul_left _ _ hc.ne'

def coupling (β : ℝ) (k : Fin 3) : ℝ := β * if k = 2 then interlayer else 1

lemma thermal_eq (β : ℝ) : thermalMean L β (fun s => magnetization s ^ 2) =
    mean (boltz (L := L) (coupling β)) fun σ => mag σ * mag σ := by
  let e : T L ≃ Site L := ⟨fun x => (x 0, x 1, x 2), fun x => ![x.1, x.2.1, x.2.2],
    fun x => by funext k; fin_cases k <;> rfl, fun _ => rfl⟩
  let b : Bool ≃ ℤˣ := ⟨fun x => if x then 1 else -1, fun u => decide (u = 1), by decide, by decide⟩
  have hb : ∀ x, sp (b x) = spin x := fun x => by cases x <;> simp [b, spin]
  let E : (Site L → Bool) ≃ (T L → ℤˣ) := e.symm.arrowCongr b
  have hE : ∀ s x, sp (E s x) = spin (s (e x)) := fun s x => hb _
  have h1 : ∀ s, mag (E s) = magnetization s := fun s => by
    --> s : Site L → Bool  ⊢ mag (E s) = magnetization s
    simp only [mag, magnetization, hE, e.sum_comp fun x => spin (s x)]
  have h2 : ∀ s, boltz (coupling β) (E s) = Real.exp (-β * energy s) := fun s => by
    --> s : Site L → Bool  ⊢ boltz (coupling β) (E s) = Real.exp (-β * energy s)
    rw [boltz, energy, neg_mul_neg, ← e.sum_comp, Fintype.sum_prod_type, mul_sum]
    --> ⊢ Real.exp (∑ x, ∑ y, coupling β (x, y).2 * (sp (E s (x, y).1) * sp (E s ((x, y).1 + Pi.single (x, y).2 1)))) = Real.exp (∑ i, β * (spin (s (e i)) * (spin (s (e i + (1, 0, 0))) + spin (s (e i + (0, 1, 0))) + interlayer * spin (s (e i + (0, 0, 1))))))
    congr 1
    --> ⊢ ∑ x, … = ∑ i, …
    refine sum_congr rfl fun x _ => ?_
    --> x : T L;  x✝ : x ∈ univ
    --> ⊢ … = β * (spin (s (e x)) * (spin (s (e x + (1, 0, 0))) + spin (s (e x + (0, 1, 0))) + interlayer * spin (s (e x + (0, 0, 1)))))
    simp only [hE]
    --> ⊢ ∑ x_1, coupling β x_1 * (spin (s (e x)) * spin (s (e (x + Pi.single x_1 1)))) = …
    have he : ∀ x, e x = (x 0, x 1, x 2) := fun _ => rfl
    simp [Fin.sum_univ_three, coupling, he]; /-> ⊢ β * (spin (s (x 0, x 1, x 2)) * spin (s (x 0 + 1, x 1, x 2))) + β * (spin (s (x 0, x 1, x 2)) * spin (s (x 0, x 1 + 1, x 2))) + β * interlayer * (spin (s (x 0, x 1, x 2)) * spin (s (x 0, x 1, x 2 + 1))) = β * (spin (s (x 0, x 1, x 2)) * (spin (s (x 0 + 1, x 1, x 2)) + spin (s (x 0, x 1 + 1, x 2)) + interlayer * spin (s (x 0, x 1, x 2 + 1)))) -/ ring
  simp only [thermalMean, mean, Z, ← E.sum_comp, h1, h2, mul_one]
  --> ⊢ (∑ x, magnetization x ^ 2 * Real.exp (-β * energy x)) / ∑ s, Real.exp (-β * energy s) = (∑ x, Real.exp (-β * energy x) * (magnetization x * magnetization x)) / ∑ s, Real.exp (-β * energy s)
  congr 1; /-> ⊢ ∑ x, … = ∑ x, … -/ exact sum_congr rfl fun _ _ => by ring

/-- The mean squared magnetization is at most a correlation at any larger `β`. -/
lemma thermal_le (hJ : 0 ≤ interlayer) {β β' : ℝ} (h0 : 0 ≤ β) (h : β ≤ β') (o : T L) :
    thermalMean L β (fun s => magnetization s ^ 2) ≤
      mean (gibbs fun k => tnh (coupling β' k)) fun σ => sp (σ o) * mag σ := by
  have good : ∀ {γ : ℝ}, 0 ≤ γ → Good fun k => tnh (coupling γ k) := fun h k =>
    tnh_good (mul_nonneg h (by split_ifs <;> simp [hJ]))
  obtain ⟨c, hc, e⟩ := boltz_eq (L := L) (coupling β)
  --> c : ℝ;  hc : c > 0
  --> e : ∀ (σ : T L → ℤˣ), boltz (coupling β) σ = c * gibbs (fun k => tnh (coupling β k)) σ
  obtain ⟨c', hc', e'⟩ := boltz_eq (L := L) (coupling β')
  --> c' : ℝ;  hc' : c' > 0
  --> e' : ∀ (σ : T L → ℤˣ), boltz (coupling β') σ = c' * gibbs (fun k => tnh (coupling β' k)) σ
  obtain ⟨d, hd, f⟩ := boltz_eq (L := L) (coupling (β' - β))
  --> d : ℝ;  hd : d > 0
  --> f : ∀ (σ : T L → ℤˣ), boltz (coupling (β' - β)) σ = d * gibbs (fun k => tnh (coupling (β' - β) k)) σ
  have hL : (0 : ℝ) < L := Nat.cast_pos.2 (NeZero.pos L)
  have h1 : ∀ t, mean (gibbs (L := L) t) (fun σ => mag σ * mag σ) = mean (gibbs t) fun σ => sp (σ o) * mag σ := by
    intro t
    --> t : Fin 3 → ℝ
    have : ∀ y : T L, Z (gibbs t) (fun σ => mag σ * sp (σ y)) = Z (gibbs t) fun σ => sp (σ o) * mag σ := fun y => by
      --> y : T L  ⊢ (Z (gibbs t) fun σ => mag σ * sp (σ y)) = Z (gibbs t) fun σ => sp (σ o) * mag σ
      have : motion id (fun _ => false) (y - o) o = y := by funext k; /-> k : Fin 3  ⊢ motion id (fun x => false) (y - o) o k = y k -/ simp [motion]
      --> this : motion id (fun x => false) (y - o) o = y
      simpa [this, mul_comm] using
        invariant (t := t) Function.injective_id (fun _ => rfl) (fun _ => false) (y - o) (fun σ => sp (σ o)) 1
    unfold mean; rw [Z_mag _ mag, sum_congr rfl fun y _ => this y]; /-> ⊢ ((∑ y, Z (gibbs t) fun σ => sp (σ o) * mag σ) / ↑L ^ 3 / Z (gibbs t) fun x => 1) = (Z (gibbs t) fun σ => sp (σ o) * mag σ) / Z (gibbs t) fun x => 1 -/ simp [hL.ne']
  have h2 : ∀ σ : T L → ℤˣ, boltz (coupling β') σ =
      d * c * (gibbs (fun k => tnh (coupling (β' - β) k)) σ * gibbs (fun k => tnh (coupling β k)) σ) := fun σ => by
    --> σ : T L → ℤˣ
    --> ⊢ boltz (coupling β') σ = d * c * (gibbs (fun k => tnh (coupling (β' - β) k)) σ * gibbs (fun k => tnh (coupling β k)) σ)
    rw [mul_mul_mul_comm, ← e, ← f]
    --> ⊢ boltz (coupling β') σ = boltz (coupling (β' - β)) σ * boltz (coupling β) σ
    simp only [boltz, ← Real.exp_add, ← sum_add_distrib, coupling, ← add_mul, sub_add_cancel]
  rw [thermal_eq, mean_scale hc e, h1, ← mean_scale hc' e', mean_scale (mul_pos hd hc) h2]
  --> ⊢ (mean (gibbs fun k => tnh (coupling β k)) fun σ => sp (σ o) * mag σ) ≤ mean (fun σ => gibbs (fun k => tnh (coupling (β' - β) k)) σ * gibbs (fun k => tnh (coupling β k)) σ) fun σ => sp (σ o) * mag σ
  simp only [mean, Z_mag, div_right_comm _ ((L : ℝ) ^ 3)]
  --> ⊢ ((∑ y, Z (gibbs fun k => tnh (coupling β k)) fun σ => sp (σ o) * sp (σ y)) / Z (gibbs fun k => tnh (coupling β k)) fun x => 1) / ↑L ^ 3 ≤ ((∑ y, Z … fun σ => sp (σ o) * sp (σ y)) / Z (fun σ => gibbs (fun k => tnh (coupling (β' - β) k)) σ * gibbs (fun k => tnh (coupling β k)) σ) fun x => 1) / ↑L ^ 3
  refine div_le_div_of_nonneg_right ?_ (by positivity)
  --> ⊢ ((∑ y, Z (gibbs fun k => tnh (coupling β k)) fun σ => sp (σ o) * sp (σ y)) / Z (gibbs fun k => tnh (coupling β k)) fun x => 1) ≤ (∑ y, Z (fun σ => gibbs (fun k => tnh (coupling (β' - β) k)) σ * gibbs (fun k => tnh (coupling β k)) σ) fun σ => sp (σ o) * sp (σ y)) / Z (fun σ => gibbs (fun k => tnh (coupling (β' - β) k)) σ * gibbs (fun k => tnh (coupling β k)) σ) fun x => 1
  simp only [sum_div]
  --> ⊢ (∑ i, (Z (gibbs fun k => tnh (coupling β k)) fun σ => sp (σ o) * sp (σ i)) / …) ≤ ∑ i, (Z … fun σ => sp (σ o) * sp (σ i)) / …
  exact sum_le_sum fun y _ => griffiths (ferro_gibbs (good h0)) ((isChar_sp o).mul (isChar_sp y))
    (univ : Finset (T L × Fin 3)) (·.1) (fun b => b.1 + Pi.single b.2 1) _ fun b => good (sub_nonneg.2 h) b.2

end Torus

/-! ## Part 3. The cluster, and the limit of its cavity moments on large tori -/

open Numerics Filter Topology

section Names
variable (F : Facts)
def f_half := F.1
def f_coord := F.2.1
def f_sites := F.2.2.1
def f_edge := F.2.2.2.1
def f_edges := F.2.2.2.2.1
def f_inner := F.2.2.2.2.2.1
def f_ng := F.2.2.2.2.2.2.1
def f_move := F.2.2.2.2.2.2.2.1
def f_sym := F.2.2.2.2.2.2.2.2.1
def f_orbit := F.2.2.2.2.2.2.2.2.2.1
def f_rep := F.2.2.2.2.2.2.2.2.2.2.1
def f_loc := F.2.2.2.2.2.2.2.2.2.2.2.1
def f_eq := F.2.2.2.2.2.2.2.2.2.2.2.2.1
def f_row := F.2.2.2.2.2.2.2.2.2.2.2.2.2.1
def f_claim := F.2.2.2.2.2.2.2.2.2.2.2.2.2.2.1
def f_last := F.2.2.2.2.2.2.2.2.2.2.2.2.2.2.2.1
def f_support := F.2.2.2.2.2.2.2.2.2.2.2.2.2.2.2.2.1
end Names

lemma slowxor_eq (a b : ℕ) : slowxor a b = a ^^^ b := by
  induction a using Nat.strong_induction_on generalizing b with
  | _ a ih =>
    --> ih : ∀ m < a, ∀ (b : ℕ), slowxor m b = m ^^^ b
    rw [slowxor]; split_ifs with k
    --> k : a = 0  ⊢ b = a ^^^ b
    · simp [k]
    --> k : ¬a = 0  ⊢ (a + b) % 2 + 2 * slowxor (a / 2) (b / 2) = a ^^^ b
    · rw [ih _ (by omega), ← Nat.xor_div_two, ← Nat.xor_mod_two_eq]; /-> ⊢ (a ^^^ b) % 2 + 2 * ((a ^^^ b) / 2) = a ^^^ b -/ omega
@[simp] lemma bxor_eq (a b : ℕ) : bxor a b = a ^^^ b := by
  induction a using Nat.strong_induction_on generalizing b with
  | _ a ih =>
    --> ih : ∀ m < a, ∀ (b : ℕ), bxor m b = m ^^^ b
    rw [bxor]; split_ifs with k
    --> k : a = 0  ⊢ b = a ^^^ b
    · simp [k]
    --> k : ¬a = 0  ⊢ bytexor (a % 256) (b % 256) + 256 * bxor (a / 256) (b / 256) = a ^^^ b
    · rw [ih _ (by omega), bytexor, slowxor_eq, show 256 = 2 ^ 8 from rfl, ← Nat.xor_div_two_pow,
        ← Nat.xor_mod_two_pow]; /-> ⊢ (a ^^^ b) % 2 ^ 8 + 2 ^ 8 * ((a ^^^ b) / 2 ^ 8) = a ^^^ b -/ omega
@[simp] lemma pw_eq (i : ℕ) : pw i = 2 ^ i := rfl
lemma two_eq (i j : ℕ) : two i j = 2 ^ i ^^^ 2 ^ j := by simp [two]
lemma bit_eq (m i : ℕ) : bit m i = if m.testBit i then 1 else 0 := by
  simp only [bit, pw, Nat.testBit_eq_decide_div_mod_eq, decide_eq_true_eq]; /-> ⊢ m / 2 ^ i % 2 = if m / 2 ^ i % 2 = 1 then 1 else 0 -/ split_ifs <;> omega
lemma bit_one {m i : ℕ} : bit m i = 1 ↔ m.testBit i := by simp [bit_eq]
lemma of_ite {p : Prop} [Decidable p] (k : (if p then 1 else 0) = 1) : p := by by_contra c; simp [c] at k
lemma n_le : n ≤ N := Nat.le_add_right _ _

abbrev Cfg := ℕ → ℤˣ
/-- The product of those of the first `k` spins that are in the mask `m`. -/
def mon (k m : ℕ) (s : Cfg) : ℝ := ∏ i ∈ range k, if m.testBit i then sp (s i) else 1

@[simp] lemma mon_zero (k s) : mon k 0 s = 1 := by simp [mon]
lemma mon_xor (k a b s) : mon k (a ^^^ b) s = mon k a s * mon k b s := by
  simp only [mon, ← prod_mul_distrib, Nat.testBit_xor]
  --> ⊢ (∏ x ∈ range k, if (a.testBit x ^^ b.testBit x) = true then sp (s x) else 1) = ∏ x ∈ range k, (if a.testBit x = true then sp (s x) else 1) * if b.testBit x = true then sp (s x) else 1
  exact prod_congr rfl fun i _ => by cases a.testBit i <;> cases b.testBit i <;> simp
lemma mon_pow {k i} (hk : i < k) (s) : mon k (2 ^ i) s = sp (s i) := by simp [mon, Nat.testBit_two_pow, hk]
lemma mon_two {k i j} (h1 : i < k) (h2 : j < k) (s) : mon k (two i j) s = sp (s i) * sp (s j) := by
  rw [two_eq, mon_xor, mon_pow h1, mon_pow h2]
lemma mon_cases (k m s) : mon k m s = 1 ∨ mon k m s = -1 :=
  mul_self_eq_one_iff.1 (by rw [← mon_xor]; /-> ⊢ mon k (m ^^^ m) s = 1 -/ simp)
@[simp] lemma mon_abs (k m s) : |mon k m s| = 1 := by rcases mon_cases k m s with e | e <;> simp [e]
lemma mon_split {a x : ℕ} (hx : x < 2 ^ a) (b c s) :
    mon (a + b) (x + 2 ^ a * c) s = mon a x s * mon b c fun i => s (a + i) := by
  simp only [mon, prod_range_add, add_comm x, Nat.testBit_two_pow_mul_add _ hx]
  --> ⊢ ((∏ x_1 ∈ range a, if (if x_1 < a then x.testBit x_1 else c.testBit (x_1 - a)) = true then sp (s x_1) else 1) * ∏ x_1 ∈ range b, if (if a + x_1 < a then x.testBit (a + x_1) else c.testBit (a + x_1 - a)) = true then sp (s (a + x_1)) else 1) = (∏ i ∈ range a, if x.testBit i = true then sp (s i) else 1) * ∏ x ∈ range b, if c.testBit x = true then sp (s (a + x)) else 1
  congr 1
  --> ⊢ … = ∏ i ∈ range a, …
  · exact prod_congr rfl fun i k => by simp [mem_range.1 k]
  --> ⊢ (∏ x_1 ∈ range b, …) = …
  · simp
lemma parity_lt (m) : parity m < 2 := Nat.mod_lt _ two_pos
lemma mon_minus (m) : mon N m (fun _ => -1) = (-1) ^ parity m := by
  rw [parity, ← neg_one_pow_eq_pow_mod_two, ← prod_pow_eq_pow_sum]
  --> ⊢ (mon N m fun x => -1) = ∏ i ∈ range N, (-1) ^ bit m i
  exact prod_congr rfl fun i _ => by simp [bit_eq]
lemma parity_xor (a b) : parity (a ^^^ b) = (parity a + parity b) % 2 := by
  have e := mon_xor N a b fun _ => -1
  --> e : (mon N (a ^^^ b) fun x => -1) = (mon N a fun x => -1) * mon N b fun x => -1
  simp only [mon_minus] at e
  --> e : (-1) ^ parity (a ^^^ b) = (-1) ^ parity a * (-1) ^ parity b
  have := parity_lt a; have := parity_lt b; have := parity_lt (a ^^^ b)
  --> this✝¹ : parity a < 2;  this✝ : parity b < 2;  this : parity (a ^^^ b) < 2
  interval_cases parity a <;> interval_cases parity b <;> interval_cases parity (a ^^^ b) <;>
    first | rfl | norm_num at e
@[simp] lemma parity_zero : parity 0 = 0 := by simp [parity, bit_eq]
lemma parity_pow {i} (k : i < n) : parity (2 ^ i) = 1 := by
  simp [parity, bit_eq, Nat.testBit_two_pow, k.trans_le n_le]
lemma parity_two {i j} (h1 : i < n) (h2 : j < n) : parity (two i j) = 0 := by
  rw [two_eq, parity_xor, parity_pow h1, parity_pow h2]

def edge (e : ℕ) (s : Cfg) : ℝ := 1 + th (ed e) * (sp (s (eu e)) * sp (s (ev e)))
/-- The weight of the cluster's own bonds. -/
def W (s : Cfg) : ℝ := ∏ e ∈ range nE, edge e s
def elems (A : ℕ) : Finset ℕ := (range N).filter fun i => A.testBit i

/-- What we know about `φ 0 f`, the mean of `f` without the cluster's bonds, and `φ 1 f`, that of `f` times the
magnetization. -/
structure State (φ : ℕ → (Cfg → ℝ) → ℝ) : Prop where
  lin : ∀ p k (c : ℕ → ℝ) (f : ℕ → Cfg → ℝ),
    φ p (fun s => ∑ j ∈ range k, c j * f j s) = ∑ j ∈ range k, c j * φ p (f j)
  one : φ 0 (mon N 0) = 1
  le_one : ∀ m, φ 0 (mon N m) ≤ 1
  par : ∀ p m, parity m + p = 1 → φ p (mon N m) = 0
  inner : ∀ p < 2, ∀ m i : ℕ, n ≤ i → i < N → m.testBit i → φ p (mon N m) = 0
  gin : ∀ p < 2, ∀ A k (c : ℕ → ℝ) (B : ℕ → ℕ), (∀ s, 0 ≤ ∑ j ∈ range k, c j * mon N (B j) s) →
    0 ≤ ∑ j ∈ range k, c j * (φ p (mon N (A ^^^ B j)) * φ 0 (mon N (B j)))
  even : ∀ A, ∀ q ∈ elems A, φ 0 (mon N A) ≤
    ∑ i ∈ (elems A).erase q, φ 0 (mon N (A ^^^ two i q)) * φ 0 (mon N (two i q))
  odd : ∀ A, ∀ q ∈ elems A, φ 1 (mon N A) ≤ φ 0 (mon N (A ^^^ 2 ^ q)) * φ 1 (mon N (2 ^ q)) +
    ∑ i ∈ (elems A).erase q, φ 1 (mon N (A ^^^ two i q)) * φ 0 (mon N (two i q))
  far : ∀ A, φ 1 (mon N A) ≤ ∑ i ∈ elems A, φ 0 (mon N (A ^^^ 2 ^ i)) * φ 1 (mon N (2 ^ i))
  sym : ∀ p, ∀ g < ng, ∀ a b, takes g a b = 1 → φ p (mon N b) = φ p (mon N a)
  move : ∀ p, ∀ g < nm, ∀ a b, takes g a b = 1 →
    φ p (fun s => mon N b s * W s) = φ p fun s => mon N a s * W s

lemma prod_perm {k : ℕ} {π : ℕ → ℕ} (hp : ∀ i < k, π i < k ∧ ∀ j < k, i = j ∨ π i ≠ π j) (f : ℕ → ℝ) :
    ∏ i ∈ range k, f (π i) = ∏ i ∈ range k, f i := by
  have inj : Set.InjOn π (range k : Finset ℕ) := fun i a j b e =>
    ((hp i (mem_range.1 a)).2 j (mem_range.1 b)).resolve_right (not_not.2 e)
  rw [← prod_image inj, eq_of_subset_of_card_le (s := (range k).image π) (t := range k)
    (image_subset_iff.2 fun i a => mem_range.2 (hp i (mem_range.1 a)).1) (card_image_of_injOn inj).ge]

section Embed
variable (L : ℕ) [NeZero L]
def pos (i : ℕ) : T L := fun k => (coord i k : ZMod L)
def tt (k : Fin 3) : ℝ := th k
def emb (e : ℕ) : T L × Fin 3 := (pos L (eu e), Fin.ofNat 3 (ed e))
def cav (σ : T L → ℤˣ) : ℝ := ∏ b ∈ ((range nE).image (emb L))ᶜ, bond tt b σ
def restr {L} (σ : T L → ℤˣ) : Cfg := fun i => if i < N then σ (pos L i) else 1
def Φ (p : ℕ) (f : Cfg → ℝ) : ℝ := mean (cav L) fun σ => f (restr σ) * mag σ ^ p
variable {L}

omit [NeZero L] in
lemma restr_lt {i} (k : i < N) (σ : T L → ℤˣ) : restr σ i = σ (pos L i) := if_pos k
omit [NeZero L] in
lemma mon_restr (m) (σ : T L → ℤˣ) : mon N m (restr σ) = ∏ i ∈ elems m, sp (σ (pos L i)) := by
  rw [elems, prod_filter]; /-> ⊢ mon N m (restr σ) = ∏ a ∈ range N, if m.testBit a = true then sp (σ (pos L a)) else 1 -/ exact prod_congr rfl fun i k => by rw [restr_lt (mem_range.1 k)]
omit [NeZero L] in
lemma isChar_mon (m) : IsChar fun σ : T L → ℤˣ => mon N m (restr σ) := fun a b => by
  --> ⊢ (fun σ => mon N m (restr σ)) (a * b) = (fun σ => mon N m (restr σ)) a * (fun σ => mon N m (restr σ)) b
  simp [mon_restr, prod_mul_distrib]
lemma mem_elems {A i : ℕ} : i ∈ elems A ↔ i < N ∧ A.testBit i := by simp [elems]

omit [NeZero L] in
lemma pos_inj (F : Facts) (hL : 10 ≤ L) {i j} (h1 : i < N) (h2 : j < N) (e : pos L i = pos L j) : i = j := by
  have : ∀ k < 3, coord i k = coord j k := fun k hk =>
    ((ZMod.natCast_eq_natCast_iff _ _ _).1 (congrFun e ⟨k, hk⟩)).eq_of_lt_of_lt
      ((f_coord F i h1 k hk).trans_le hL) ((f_coord F j h2 k hk).trans_le hL)
  simpa [this] using f_sites F i h1 j h2
omit [NeZero L] in
lemma emb_dir (F : Facts) {e} (he : e < nE) : ((emb L e).2 : ℕ) = ed e :=
  Nat.mod_eq_of_lt (f_edge F e he).2.2.1
omit [NeZero L] in
lemma emb_end (F : Facts) {e} (he : e < nE) : (emb L e).1 + Pi.single (emb L e).2 1 = pos L (ev e) := by
  funext k
  --> k : Fin 3  ⊢ ((emb L e).1 + Pi.single (emb L e).2 1) k = pos L (ev e) k
  simp only [Pi.add_apply, Pi.single_apply, Fin.ext_iff, emb_dir F he]
  --> ⊢ ((emb L e).1 k + if ↑k = ed e then 1 else 0) = pos L (ev e) k
  simp [emb, pos, (f_edge F e he).2.2.2 k k.2]

lemma gibbs_split (F : Facts) (hL : 10 ≤ L) (σ : T L → ℤˣ) : gibbs tt σ = cav L σ * W (restr σ) := by
  rw [gibbs, ← prod_compl_mul_prod ((range nE).image (emb L)), prod_image]
  --> ⊢ (∏ i ∈ (image (emb L) (range nE))ᶜ, bond tt i σ) * ∏ x ∈ range nE, bond tt (emb L x) σ = cav L σ * W (restr σ)
  · congr 1
    --> ⊢ ∏ x ∈ range nE, bond tt (emb L x) σ = W (restr σ)
    refine prod_congr rfl fun e he => ?_
    --> e : ℕ;  he : e ∈ range nE  ⊢ bond tt (emb L e) σ = edge e (restr σ)
    rw [mem_range] at he
    --> he : e < nE
    rw [bond, edge, emb_end F he, tt, emb_dir F he, restr_lt (f_edge F e he).1, restr_lt (f_edge F e he).2.1]; /-> ⊢ 1 + th (ed e) * (sp (σ (emb L e).1) * sp (σ (pos L (ev e)))) = 1 + th (ed e) * (sp (σ (pos L (eu e))) * sp (σ (pos L (ev e)))) -/ rfl
  --> ⊢ Set.InjOn (emb L) ↑(range nE)
  · intro e he f hf k
    --> e : ℕ;  he : e ∈ ↑(range nE);  f : ℕ;  hf : f ∈ ↑(range nE);  k : emb L e = emb L f  ⊢ e = f
    have he := mem_range.1 he; have hf := mem_range.1 hf
    --> he : e < nE;  hf : f < nE
    have a := pos_inj F hL (f_edge F e he).1 (f_edge F f hf).1 (congrArg Prod.fst k)
    --> a : eu e = eu f
    have b : ed e = ed f := by rw [← emb_dir (L := L) F he, k, emb_dir F hf]
    simpa [a, b] using f_edges F e he f hf

lemma inner_zero (F : Facts) (hL : 10 ≤ L) {m i : ℕ} (h1 : n ≤ i) (h2 : i < N) (h3 : m.testBit i)
    (g : (T L → ℤˣ) → ℝ) (hg : ∀ σ, g (Pi.mulSingle (pos L i) (-1) * σ) = g σ) :
    Z (cav L) (fun σ => mon N m (restr σ) * g σ) = 0 := by
  refine sum_odd _ (Pi.mulSingle (pos L i) (-1)) fun σ => ?_
  --> σ : T L → ℤˣ
  --> ⊢ cav L (Pi.mulSingle (pos L i) (-1) * σ) * (fun σ => mon N m (restr σ) * g σ) (Pi.mulSingle (pos L i) (-1) * σ) = -(cav L σ * (fun σ => mon N m (restr σ) * g σ) σ)
  have a : cav L (Pi.mulSingle (pos L i) (-1) * σ) = cav L σ := prod_congr rfl fun b hb => by
    --> b : T L × Fin 3;  hb : b ∈ (image (emb L) (range nE))ᶜ
    --> ⊢ bond tt b (Pi.mulSingle (pos L i) (-1) * σ) = bond tt b σ
    obtain ⟨a1, a2, a3, b1, b2, b3⟩ := (f_inner F i h2 b.2 b.2.2).resolve_left (by omega)
    --> a1 : leaving i ↑b.2 < nE;  a2 : eu (leaving i ↑b.2) = i;  a3 : ed (leaving i ↑b.2) = ↑b.2
    --> b1 : entering i ↑b.2 < nE;  b2 : ev (entering i ↑b.2) = i;  b3 : ed (entering i ↑b.2) = ↑b.2
    simp only [mem_compl, mem_image, mem_range, not_exists, not_and] at hb
    --> hb : ∀ x < nE, ¬emb L x = b
    have c : b.1 ≠ pos L i := fun k =>
      hb _ a1 (Prod.ext (by simp [emb, a2, k]) (Fin.ext (by rw [emb_dir F a1, a3])))
    have d : b.1 + Pi.single b.2 1 ≠ pos L i := fun k => by
      --> k : b.1 + Pi.single b.2 1 = pos L i  ⊢ False
      have e : (emb L (entering i b.2)).2 = b.2 := Fin.ext (by rw [emb_dir F b1, b3])
      have := emb_end (L := L) F b1
      --> this : (emb L (entering i ↑b.2)).1 + Pi.single (emb L (entering i ↑b.2)).2 1 = pos L (ev (entering i ↑b.2))
      rw [e, b2, ← k] at this
      --> this : (emb L (entering i ↑b.2)).1 + Pi.single b.2 1 = b.1 + Pi.single b.2 1
      exact hb _ b1 (Prod.ext (add_right_cancel this) e)
    simp [bond, c, d]
  have b : mon N m (restr (Pi.mulSingle (pos L i) (-1))) = -1 := by
    rw [mon_restr, prod_eq_single_of_mem i (mem_elems.2 ⟨h2, h3⟩)]
    --> ⊢ sp (Pi.mulSingle (pos L i) (-1) (pos L i)) = -1
    · simp
    --> ⊢ ∀ b ∈ elems m, b ≠ i → sp (Pi.mulSingle (pos L i) (-1) (pos L b)) = 1
    · intro j hj k
      --> j : ℕ;  hj : j ∈ elems m;  k : j ≠ i  ⊢ sp (Pi.mulSingle (pos L i) (-1) (pos L j)) = 1
      have : pos L j ≠ pos L i := fun e => k (pos_inj F hL (mem_elems.1 hj).1 h2 e)
      simp [this]
  have c := isChar_mon m (Pi.mulSingle (pos L i) (-1)) σ
  --> c : (fun σ => mon N m (restr σ)) (Pi.mulSingle (pos L i) (-1) * σ) = (fun σ => mon N m (restr σ)) (Pi.mulSingle (pos L i) (-1)) * (fun σ => mon N m (restr σ)) σ
  simp only [a, b, c, hg]; /-> ⊢ cav L σ * (-1 * mon N m (restr σ) * g σ) = -(cav L σ * (mon N m (restr σ) * g σ)) -/ ring

lemma get_motion (F : Facts) {g} (hg : g < nm) : ∃ γ : T L → T L,
    (∀ i, misses g i = 0 → γ (pos L i) = pos L (perm g i)) ∧
    ∀ (f : (T L → ℤˣ) → ℝ) (p : ℕ),
      Z (gibbs tt) (fun σ => f (σ ∘ γ) * mag σ ^ p) = Z (gibbs tt) fun σ => f σ * mag σ ^ p := by
  obtain ⟨a, b, -⟩ := f_move F g hg
  --> a : axis g 2 = 2 ∨ layer = 1;  b : ∀ k < 3, axis g k < 3 ∧ ∀ l < 3, k = l ∨ axis g k ≠ axis g l
  refine ⟨motion (fun k => ⟨axis g k, (b k k.2).1⟩) (fun k => mirror g k = 1)
    (fun k => if mirror g k = 1 then (shift g k : ZMod L) else shift g k - 10), fun i hm => ?_,
    invariant (fun k l e => ?_) (fun k => ?_) _ _⟩
  --> i : ℕ;  hm : misses g i = 0
  --> ⊢ motion (fun k => ⟨axis g ↑k, ⋯⟩) (fun k => decide (mirror g ↑k = 1)) (fun k => if mirror g ↑k = 1 then ↑(shift g ↑k) else ↑(shift g ↑k) - 10) (pos L i) = pos L (perm g i)
  · funext k
    --> k : Fin 3
    --> ⊢ motion (fun k => ⟨axis g ↑k, ⋯⟩) (fun k => decide (mirror g ↑k = 1)) … (pos L i) k = pos L (perm g i) k
    have := sum_eq_zero_iff.1 hm k (mem_range.2 k.2)
    --> this : (if if mirror g ↑k = 1 then coord (perm g i) ↑k + coord i (axis g ↑k) = shift g ↑k else coord (perm g i) ↑k + 10 = coord i (axis g ↑k) + shift g ↑k then 0 else 1) = 0
    by_cases e : mirror g k = 1 <;> simp [e] at this <;> have := congrArg (Nat.cast : ℕ → ZMod L) this <;>
      push_cast at this <;> simp [motion, pos, e] <;> linear_combination -this
  --> k l : Fin 3;  e : ⟨axis g ↑k, ⋯⟩ = ⟨axis g ↑l, ⋯⟩  ⊢ k = l
  · exact Fin.ext (((b k k.2).2 l l.2).resolve_right (not_not.2 (congrArg Fin.val e)))
  --> k : Fin 3  ⊢ tt ⟨axis g ↑k, ⋯⟩ = tt k
  · rcases a with a | a
    --> a : axis g 2 = 2
    · have : axis g k = 2 ↔ (k : ℕ) = 2 :=
        ⟨fun e => by have := (b k k.2).2 2 (by omega); omega, fun e => by rw [e, a]⟩
      simp only [tt, th, this]
    --> a : layer = 1
    · simp [tt, th, a]

omit [NeZero L] in
lemma mon_motion (F : Facts) {g a b} (hg : g < nm) (ht : takes g a b = 1) {γ : T L → T L}
    (hγ : ∀ i, misses g i = 0 → γ (pos L i) = pos L (perm g i)) (σ : T L → ℤˣ) :
    mon N a (restr (σ ∘ γ)) = mon N b (restr σ) := by
  have hp := (f_move F g hg).2.2
  --> hp : ∀ i < N, perm g i < N ∧ ∀ j < N, i = j ∨ perm g i ≠ perm g j
  rw [mon, mon, ← prod_perm hp fun i => if b.testBit i then _ else _]
  --> ⊢ (∏ i ∈ range N, if a.testBit i = true then sp (restr (σ ∘ γ) i) else 1) = ∏ i ∈ range N, if b.testBit (perm g i) = true then sp (restr σ (perm g i)) else 1
  refine prod_congr rfl fun i k => ?_
  --> i : ℕ;  k : i ∈ range N  ⊢ (if a.testBit i = true then sp (restr (σ ∘ γ) i) else 1) = …
  rw [mem_range] at k
  --> k : i < N
  obtain ⟨c, d⟩ := of_ite ht i k
  --> c : bit b (perm g i) = bit a i;  d : misses g i = 0 ∨ bit a i = 0
  simp only [← bit_one, c]
  --> ⊢ (if bit a i = 1 then sp (restr (σ ∘ γ) i) else 1) = if bit a i = 1 then sp (restr σ (perm g i)) else 1
  split_ifs with e
  --> e : bit a i = 1  ⊢ sp (restr (σ ∘ γ) i) = sp (restr σ (perm g i))
  · rw [restr_lt k, restr_lt (hp i k).1, ← hγ i (by omega)]; /-> ⊢ sp ((σ ∘ γ) (pos L i)) = sp (σ (γ (pos L i))) -/ rfl
  --> e : ¬bit a i = 1  ⊢ 1 = 1
  · rfl

lemma Φ_move (F : Facts) (hL : 10 ≤ L) (p) {g a b} (hg : g < nm) (ht : takes g a b = 1) :
    Φ L p (fun s => mon N b s * W s) = Φ L p fun s => mon N a s * W s := by
  obtain ⟨γ, h1, h2⟩ := get_motion (L := L) F hg
  --> γ : T L → T L;  h1 : ∀ (i : ℕ), misses g i = 0 → γ (pos L i) = pos L (perm g i)
  --> h2 : ∀ (f : (T L → ℤˣ) → ℝ) (p : ℕ), (Z (gibbs tt) fun σ => f (σ ∘ γ) * mag σ ^ p) = Z (gibbs tt) fun σ => f σ * mag σ ^ p
  have := h2 (fun σ => mon N a (restr σ)) p
  --> this : (Z (gibbs tt) fun σ => mon N a (restr (σ ∘ γ)) * mag σ ^ p) = Z (gibbs tt) fun σ => mon N a (restr σ) * mag σ ^ p
  simp only [mon_motion F hg ht h1, Z, gibbs_split F hL] at this
  --> this : ∑ x, cav L x * W (restr x) * (mon N b (restr x) * mag x ^ p) = ∑ x, cav L x * W (restr x) * (mon N a (restr x) * mag x ^ p)
  simp only [Φ, mean, Z]; congr 1
  --> ⊢ ∑ x, cav L x * (mon N b (restr x) * W (restr x) * mag x ^ p) = ∑ x, cav L x * (mon N a (restr x) * W (restr x) * mag x ^ p)
  convert this using 2 <;> ring

lemma W_pos (F : Facts) (G : Good tt) (s) : 0 < W s := prod_pos fun e he =>
  have := G ⟨ed e, (f_edge F e (mem_range.1 he)).2.2.1⟩
  bond_pos this.1 this.2 _ _

lemma Φ_sym (F : Facts) (G : Good tt) (hL : 10 ≤ L) (p) {g a b} (hg : g < ng) (ht : takes g a b = 1) :
    Φ L p (mon N b) = Φ L p (mon N a) := by
  have hm := hg.trans_le (f_ng F)
  --> hm : g < nm
  obtain ⟨γ, h1, h2⟩ := get_motion (L := L) F hm
  --> γ : T L → T L;  h1 : ∀ (i : ℕ), misses g i = 0 → γ (pos L i) = pos L (perm g i)
  --> h2 : ∀ (f : (T L → ℤˣ) → ℝ) (p : ℕ), (Z (gibbs tt) fun σ => f (σ ∘ γ) * mag σ ^ p) = Z (gibbs tt) fun σ => f σ * mag σ ^ p
  obtain ⟨s1, s2, s3⟩ := f_sym F g hg
  --> s1 : ∀ i < N, misses g i = 0;  s2 : ∀ e < nE, eperm g e < nE ∧ ∀ f < nE, e = f ∨ eperm g e ≠ eperm g f
  --> s3 : ∀ e < nE, axis g (ed (eperm g e)) = ed e ∧ (eu (eperm g e) = perm g (eu e) ∧ ev (eperm g e) = perm g (ev e) ∨ eu (eperm g e) = perm g (ev e) ∧ ev (eperm g e) = perm g (eu e))
  obtain ⟨m1, m2, m3⟩ := f_move F g hm
  --> m1 : axis g 2 = 2 ∨ layer = 1;  m2 : ∀ k < 3, axis g k < 3 ∧ ∀ l < 3, k = l ∨ axis g k ≠ axis g l
  --> m3 : ∀ i < N, perm g i < N ∧ ∀ j < N, i = j ∨ perm g i ≠ perm g j
  have hW : ∀ σ : T L → ℤˣ, W (restr (σ ∘ γ)) = W (restr σ) := fun σ => by
    --> σ : T L → ℤˣ  ⊢ W (restr (σ ∘ γ)) = W (restr σ)
    rw [W, W, ← prod_perm s2 fun e => edge e (restr σ)]
    --> ⊢ ∏ e ∈ range nE, edge e (restr (σ ∘ γ)) = ∏ i ∈ range nE, edge (eperm g i) (restr σ)
    refine prod_congr rfl fun e he => ?_
    --> e : ℕ;  he : e ∈ range nE  ⊢ edge e (restr (σ ∘ γ)) = edge (eperm g e) (restr σ)
    rw [mem_range] at he
    --> he : e < nE
    have r : ∀ i < N, restr (σ ∘ γ) i = restr σ (perm g i) := fun i k => by
      --> i : ℕ;  k : i < N  ⊢ restr (σ ∘ γ) i = restr σ (perm g i)
      rw [restr_lt k, restr_lt (m3 i k).1, ← h1 i (s1 i k)]; /-> ⊢ (σ ∘ γ) (pos L i) = σ (γ (pos L i)) -/ rfl
    have t : th (ed (eperm g e)) = th (ed e) := by
      rw [← (s3 e he).1]
      --> ⊢ th (ed (eperm g e)) = th (axis g (ed (eperm g e)))
      rcases m1 with m1 | m1
      --> m1 : axis g 2 = 2
      · have : axis g (ed (eperm g e)) = 2 ↔ ed (eperm g e) = 2 :=
          ⟨fun k => by have := (m2 _ (f_edge F _ (s2 e he).1).2.2.1).2 2 (by omega); omega, fun k => by rw [k, m1]⟩
        simp only [th, this]
      --> m1 : layer = 1
      · simp [th, m1]
    rw [edge, edge, r _ (f_edge F e he).1, r _ (f_edge F e he).2.1, t]
    --> ⊢ 1 + th (ed e) * (sp (restr σ (perm g (eu e))) * sp (restr σ (perm g (ev e)))) = 1 + th (ed e) * (sp (restr σ (eu (eperm g e))) * sp (restr σ (ev (eperm g e))))
    rcases (s3 e he).2 with ⟨u, v⟩ | ⟨u, v⟩ <;> rw [u, v]
    --> u : eu (eperm g e) = perm g (ev e);  v : ev (eperm g e) = perm g (eu e)
    --> ⊢ … = 1 + th (ed e) * (sp (restr σ (perm g (ev e))) * sp (restr σ (perm g (eu e))))
    ring
  have := h2 (fun σ => mon N a (restr σ) / W (restr σ)) p
  --> this : (Z (gibbs tt) fun σ => mon N a (restr (σ ∘ γ)) / W (restr (σ ∘ γ)) * mag σ ^ p) = Z (gibbs tt) fun σ => mon N a (restr σ) / W (restr σ) * mag σ ^ p
  simp only [mon_motion F hm ht h1, hW, Z, gibbs_split F hL] at this
  --> this : ∑ x, cav L x * W (restr x) * (mon N b (restr x) / W (restr x) * mag x ^ p) = ∑ x, cav L x * W (restr x) * (mon N a (restr x) / W (restr x) * mag x ^ p)
  simp only [Φ, mean, Z]; congr 1
  --> ⊢ ∑ x, cav L x * (mon N b (restr x) * mag x ^ p) = ∑ x, cav L x * (mon N a (restr x) * mag x ^ p)
  convert this using 2 with σ _ σ <;> have := W_pos F G (restr σ) <;> field_simp

lemma ferro_cav (G : Good tt) : Ferro (cav L) := ferro_bonds G _

lemma mean_mono (G : Good tt) {f g : (T L → ℤˣ) → ℝ} (k : ∀ σ, f σ ≤ g σ) : mean (cav L) f ≤ mean (cav L) g :=
  div_le_div_of_nonneg_right (sum_le_sum fun σ _ => mul_le_mul_of_nonneg_left (k σ) ((ferro_cav G).pos σ).le)
    (ferro_cav G).Z_pos.le
lemma mean_const (G : Good tt) (c : ℝ) : mean (cav L) (fun _ => c) = c := by
  rw [mean, div_eq_iff (ferro_cav G).Z_pos.ne']; /-> ⊢ (Z (cav L) fun x => c) = c * Z (cav L) fun x => 1 -/ simp [Z, mul_sum, mul_comm]
lemma mean_abs (G : Good tt) {f : (T L → ℤˣ) → ℝ} {c : ℝ} (k : ∀ σ, |f σ| ≤ c) : |mean (cav L) f| ≤ c :=
  abs_le.2 ⟨(mean_const G _).ge.trans (mean_mono G fun σ => (abs_le.1 (k σ)).1),
    (mean_mono G fun σ => (abs_le.1 (k σ)).2).trans (mean_const G _).le⟩
lemma mag_abs (σ : T L → ℤˣ) : |mag σ| ≤ 1 := by
  rw [mag, abs_div]
  --> ⊢ |∑ y, sp (σ y)| / |↑L ^ 3| ≤ 1
  exact div_le_one_of_le₀ ((abs_sum_le_sum_abs _ _).trans (by simp)) (abs_nonneg _)

lemma Φ_zero (f) : Φ L 0 f = mean (cav L) fun σ => f (restr σ) := by simp [Φ]
lemma Φ_one (f) : Φ L 1 f = ∑ y, ((L : ℝ) ^ 3)⁻¹ * mean (cav L) fun σ => f (restr σ) * sp (σ y) := by
  simp only [Φ, mean, pow_one, Z_mag, sum_div]; /-> ⊢ (∑ i, (Z (cav L) fun σ => f (restr σ) * sp (σ i)) / ↑L ^ 3 / Z (cav L) fun x => 1) = ∑ y, (↑L ^ 3)⁻¹ * ((Z (cav L) fun σ => f (restr σ) * sp (σ y)) / Z (cav L) fun x => 1) -/ exact sum_congr rfl fun _ _ => by ring

lemma mean_ginibre (G : Good tt) {χ : (T L → ℤˣ) → ℝ} (hχ : IsChar χ) (k) (c : ℕ → ℝ) (B : ℕ → ℕ)
    (hc : ∀ s, 0 ≤ ∑ j ∈ range k, c j * mon N (B j) s) :
    0 ≤ ∑ j ∈ range k, c j * (mean (cav L) (fun σ => χ σ * mon N (B j) (restr σ)) * Φ L 0 (mon N (B j))) := by
  refine (div_nonneg (ginibre (ferro_cav G) hχ (range k) c _ (fun j => isChar_mon (B j)) fun _ => hc _)
    (sq_nonneg (Z (cav L) fun _ => 1))).trans_eq ?_
  --> ⊢ (∑ j ∈ range k, c j * ((Z (cav L) …) * Z (cav L) fun σ => mon N (B j) (restr σ))) / (Z (cav L) fun x => 1) ^ 2 = ∑ j ∈ range k, c j * ((mean (cav L) fun σ => χ σ * mon N (B j) (restr σ)) * Φ L 0 (mon N (B j)))
  simp only [sum_div, Φ_zero, mean]; /-> ⊢ ∑ i ∈ range k, c i * ((Z (cav L) fun σ => χ σ * mon N (B i) (restr σ)) * Z (cav L) fun σ => mon N (B i) (restr σ)) / (Z (cav L) fun x => 1) ^ 2 = ∑ x ∈ range k, c x * (((Z (cav L) fun σ => χ σ * mon N (B x) (restr σ)) / Z (cav L) fun x => 1) * ((Z (cav L) fun σ => mon N (B x) (restr σ)) / Z (cav L) fun x => 1)) -/ exact sum_congr rfl fun _ _ => by ring

lemma mean_newman (G : Good tt) {χ : (T L → ℤˣ) → ℝ} (s : Finset ℕ) (p : T L) (v : ℕ → T L)
    (hχ : ∀ σ, χ σ = sp (σ p) * ∏ i ∈ s, sp (σ (v i))) : mean (cav L) χ ≤ ∑ i ∈ s,
    mean (cav L) (fun σ => χ σ * (sp (σ (v i)) * sp (σ p))) * mean (cav L) fun σ => sp (σ (v i)) * sp (σ p) := by
  have z := (ferro_cav (L := L) G).Z_pos
  --> z : 0 < Z (cav L) fun x => 1
  have := div_le_div_of_nonneg_right (newman (ferro_cav G) s p v hχ) (mul_pos z z).le
  --> this : (Z (cav L) χ * Z (cav L) fun x => 1) / ((Z (cav L) fun x => 1) * Z (cav L) fun x => 1) ≤ (∑ i ∈ s, (Z (cav L) fun σ => χ σ * (sp (σ (v i)) * sp (σ p))) * Z (cav L) fun σ => sp (σ (v i)) * sp (σ p)) / ((Z (cav L) fun x => 1) * Z (cav L) fun x => 1)
  rw [mul_div_mul_right _ _ z.ne'] at this
  --> this : (Z (cav L) χ / Z (cav L) fun x => 1) ≤ …
  simpa only [mean, sum_div, div_mul_div_comm] using this

lemma Φ_gin (G : Good tt) {p} (hp : p < 2) (A k) (c : ℕ → ℝ) (B : ℕ → ℕ)
    (hc : ∀ s, 0 ≤ ∑ j ∈ range k, c j * mon N (B j) s) :
    0 ≤ ∑ j ∈ range k, c j * (Φ L p (mon N (A ^^^ B j)) * Φ L 0 (mon N (B j))) := by
  interval_cases p
  --> hp : 0 < 2  ⊢ 0 ≤ ∑ j ∈ range k, c j * (Φ L 0 (mon N (A ^^^ B j)) * Φ L 0 (mon N (B j)))
  · simpa only [Φ_zero, mon_xor] using mean_ginibre (L := L) G (isChar_mon A) k c B hc
  --> hp : 1 < 2  ⊢ 0 ≤ ∑ j ∈ range k, c j * (Φ L 1 (mon N (A ^^^ B j)) * Φ L 0 (mon N (B j)))
  · simp only [Φ_one, sum_mul, mul_sum]; rw [sum_comm]
    --> ⊢ 0 ≤ ∑ y, ∑ x ∈ range k, c x * (((↑L ^ 3)⁻¹ * mean (cav L) fun σ => mon N (A ^^^ B x) (restr σ) * sp (σ y)) * Φ L 0 (mon N (B x)))
    refine sum_nonneg fun y _ => (mul_nonneg (by positivity : 0 ≤ ((L : ℝ) ^ 3)⁻¹)
      (mean_ginibre G ((isChar_mon A).mul (isChar_sp y)) k c B hc)).trans_eq ?_
    --> y : T L;  x✝ : y ∈ univ
    --> ⊢ (↑L ^ 3)⁻¹ * ∑ j ∈ range k, c j * ((mean (cav L) fun σ => mon N A (restr σ) * sp (σ y) * mon N (B j) (restr σ)) * Φ L 0 (mon N (B j))) = …
    simp only [mul_sum, mon_xor, mul_right_comm _ (sp _)]; /-> ⊢ ∑ i ∈ range k, (↑L ^ 3)⁻¹ * (c i * ((mean (cav L) fun σ => mon N A (restr σ) * mon N (B i) (restr σ) * sp (σ y)) * Φ L 0 (mon N (B i)))) = ∑ x ∈ range k, c x * (((↑L ^ 3)⁻¹ * mean (cav L) fun σ => mon N A (restr σ) * mon N (B x) (restr σ) * sp (σ y)) * Φ L 0 (mon N (B x))) -/ exact sum_congr rfl fun _ _ => by ring

lemma cancel_sp (x y : ℝ) (u : ℤˣ) : x * sp u * (y * sp u) = x * y := by
  rw [mul_mul_mul_comm, sp_sq, mul_one]

lemma Φ_even (G : Good tt) {A q} (hq : q ∈ elems A) : Φ L 0 (mon N A) ≤
    ∑ i ∈ (elems A).erase q, Φ L 0 (mon N (A ^^^ two i q)) * Φ L 0 (mon N (two i q)) := by
  simp only [Φ_zero]
  --> ⊢ (mean (cav L) fun σ => mon N A (restr σ)) ≤ ∑ x ∈ (elems A).erase q, (mean (cav L) fun σ => mon N (A ^^^ two x q) (restr σ)) * mean (cav L) fun σ => mon N (two x q) (restr σ)
  refine (mean_newman G ((elems A).erase q) (pos L q) (pos L) fun σ => ?_).trans_eq (sum_congr rfl fun i k => ?_)
  --> σ : T L → ℤˣ  ⊢ mon N A (restr σ) = sp (σ (pos L q)) * ∏ i ∈ (elems A).erase q, sp (σ (pos L i))
  · rw [mon_restr, ← mul_prod_erase _ _ hq]
  --> i : ℕ;  k : i ∈ (elems A).erase q
  --> ⊢ ((mean (cav L) fun σ => mon N A (restr σ) * (sp (σ (pos L i)) * sp (σ (pos L q)))) * mean (cav L) fun σ => sp (σ (pos L i)) * sp (σ (pos L q))) = (mean (cav L) fun σ => mon N (A ^^^ two i q) (restr σ)) * mean (cav L) fun σ => mon N (two i q) (restr σ)
  · have a := (mem_elems.1 (mem_of_mem_erase k)).1; have b := (mem_elems.1 hq).1
    --> a : i < N;  b : q < N
    simp only [mon_xor, mon_two a b, restr_lt a, restr_lt b]

lemma Φ_odd (G : Good tt) {A q} (hq : q ∈ elems A) :
    Φ L 1 (mon N A) ≤ Φ L 0 (mon N (A ^^^ 2 ^ q)) * Φ L 1 (mon N (2 ^ q)) +
    ∑ i ∈ (elems A).erase q, Φ L 1 (mon N (A ^^^ two i q)) * Φ L 0 (mon N (two i q)) := by
  have b := (mem_elems.1 hq).1
  --> b : q < N
  simp only [Φ_zero, Φ_one, sum_mul, mul_sum]; rw [sum_comm, ← sum_add_distrib]
  --> ⊢ (∑ y, (↑L ^ 3)⁻¹ * mean (cav L) fun σ => mon N A (restr σ) * sp (σ y)) ≤ ∑ x, ((mean (cav L) fun σ => mon N (A ^^^ 2 ^ q) (restr σ)) * ((↑L ^ 3)⁻¹ * mean (cav L) fun σ => mon N (2 ^ q) (restr σ) * sp (σ x)) + ∑ x_1 ∈ (elems A).erase q, ((↑L ^ 3)⁻¹ * mean (cav L) fun σ => mon N (A ^^^ two x_1 q) (restr σ) * sp (σ x)) * mean (cav L) fun σ => mon N (two x_1 q) (restr σ))
  refine sum_le_sum fun y _ => (mul_le_mul_of_nonneg_left (mean_newman G (elems A) (pos L q)
    (fun i => if i = q then y else pos L i) fun σ => ?_) (by positivity)).trans_eq ?_
  --> y : T L;  x✝ : y ∈ univ;  σ : T L → ℤˣ
  --> ⊢ mon N A (restr σ) * sp (σ y) = sp (σ (pos L q)) * ∏ i ∈ elems A, sp (σ (if i = q then y else pos L i))
  · rw [mon_restr, ← mul_prod_erase _ _ hq, ← mul_prod_erase _ _ hq, if_pos rfl, mul_right_comm, mul_assoc]
    --> ⊢ sp (σ (pos L q)) * (sp (σ y) * ∏ x ∈ (elems A).erase q, sp (σ (pos L x))) = sp (σ (pos L q)) * (sp (σ y) * ∏ x ∈ (elems A).erase q, sp (σ (if x = q then y else pos L x)))
    congr 2; /-> ⊢ ∏ x ∈ (elems A).erase q, sp (σ (pos L x)) = ∏ x ∈ (elems A).erase q, sp (σ (if x = q then y else pos L x)) -/ exact prod_congr rfl fun i k => by rw [if_neg (ne_of_mem_erase k)]
  --> y : T L;  x✝ : y ∈ univ  ⊢ (long)
  · rw [mul_sum, ← add_sum_erase _ _ hq]; congr 1
    --> ⊢ (↑L ^ 3)⁻¹ * ((mean (cav L) fun σ => mon N A (restr σ) * sp (σ y) * (sp (σ (if q = q then y else pos L q)) * sp (σ (pos L q)))) * mean (cav L) fun σ => sp (σ (if q = q then y else pos L q)) * sp (σ (pos L q))) = … * ((↑L ^ 3)⁻¹ * mean (cav L) fun σ => mon N (2 ^ q) (restr σ) * sp (σ y))
    · have : ∀ σ : T L → ℤˣ, sp (σ y) * sp (σ (pos L q)) = sp (σ (pos L q)) * sp (σ y) := fun _ => mul_comm _ _
      simp only [if_true, this, cancel_sp, mon_xor, mon_pow b, restr_lt b]; /-> ⊢ (↑L ^ 3)⁻¹ * ((mean (cav L) fun σ => mon N A (restr σ) * sp (σ (pos L q))) * mean (cav L) fun σ => sp (σ (pos L q)) * sp (σ y)) = (mean (cav L) fun σ => mon N A (restr σ) * sp (σ (pos L q))) * ((↑L ^ 3)⁻¹ * mean (cav L) fun σ => sp (σ (pos L q)) * sp (σ y)) -/ ring
    --> ⊢ ∑ x ∈ (elems A).erase q, (↑L ^ 3)⁻¹ * ((mean (cav L) fun σ => mon N A (restr σ) * sp (σ y) * (sp (σ (if x = q then y else pos L x)) * sp (σ (pos L q)))) * mean (cav L) fun σ => sp (σ (if x = q then y else pos L x)) * sp (σ (pos L q))) = ∑ x ∈ (elems A).erase q, ((↑L ^ 3)⁻¹ * mean (cav L) fun σ => mon N (A ^^^ two x q) (restr σ) * sp (σ y)) * mean (cav L) fun σ => mon N (two x q) (restr σ)
    · refine sum_congr rfl fun i k => ?_
      --> i : ℕ;  k : i ∈ (elems A).erase q
      --> ⊢ (↑L ^ 3)⁻¹ * ((mean (cav L) fun σ => mon N A (restr σ) * sp (σ y) * (sp (σ (if i = q then y else pos L i)) * sp (σ (pos L q)))) * mean (cav L) fun σ => sp (σ (if i = q then y else pos L i)) * sp (σ (pos L q))) = ((↑L ^ 3)⁻¹ * mean (cav L) fun σ => mon N (A ^^^ two i q) (restr σ) * sp (σ y)) * mean (cav L) fun σ => mon N (two i q) (restr σ)
      have a := (mem_elems.1 (mem_of_mem_erase k)).1
      --> a : i < N
      have : ∀ (σ : T L → ℤˣ) (x z : ℝ), x * sp (σ y) * z = x * z * sp (σ y) := fun _ _ _ => by ring
      simp only [if_neg (ne_of_mem_erase k), mon_xor, mon_two a b, restr_lt a, restr_lt b, this]; /-> ⊢ (↑L ^ 3)⁻¹ * ((mean (cav L) fun σ => mon N A (restr σ) * (sp (σ (pos L i)) * sp (σ (pos L q))) * sp (σ y)) * mean (cav L) fun σ => sp (σ (pos L i)) * sp (σ (pos L q))) = ((↑L ^ 3)⁻¹ * mean (cav L) fun σ => mon N A (restr σ) * (sp (σ (pos L i)) * sp (σ (pos L q))) * sp (σ y)) * mean (cav L) fun σ => sp (σ (pos L i)) * sp (σ (pos L q)) -/ ring

lemma Φ_far (G : Good tt) (A) :
    Φ L 1 (mon N A) ≤ ∑ i ∈ elems A, Φ L 0 (mon N (A ^^^ 2 ^ i)) * Φ L 1 (mon N (2 ^ i)) := by
  simp only [Φ_zero, Φ_one, mul_sum]; rw [sum_comm]
  --> ⊢ (∑ y, (↑L ^ 3)⁻¹ * mean (cav L) fun σ => mon N A (restr σ) * sp (σ y)) ≤ ∑ y, ∑ x ∈ elems A, (mean (cav L) fun σ => mon N (A ^^^ 2 ^ x) (restr σ)) * ((↑L ^ 3)⁻¹ * mean (cav L) fun σ => mon N (2 ^ x) (restr σ) * sp (σ y))
  refine sum_le_sum fun y _ => (mul_le_mul_of_nonneg_left (mean_newman G (elems A) y (pos L) fun σ => by
    --> y : T L;  x✝ : y ∈ univ;  σ : T L → ℤˣ
    --> ⊢ mon N A (restr σ) * sp (σ y) = sp (σ y) * ∏ i ∈ elems A, sp (σ (pos L i))
    rw [mon_restr, mul_comm]) (by positivity)).trans_eq ?_
  --> y : T L;  x✝ : y ∈ univ
  --> ⊢ ((↑L ^ 3)⁻¹ * ∑ i ∈ elems A, (mean (cav L) fun σ => mon N A (restr σ) * sp (σ y) * (sp (σ (pos L i)) * sp (σ y))) * mean (cav L) fun σ => sp (σ (pos L i)) * sp (σ y)) = …
  rw [mul_sum]; refine sum_congr rfl fun i k => ?_
  --> i : ℕ;  k : i ∈ elems A
  --> ⊢ (↑L ^ 3)⁻¹ * (… * …) = (mean (cav L) fun σ => mon N (A ^^^ 2 ^ i) (restr σ)) * ((↑L ^ 3)⁻¹ * mean (cav L) fun σ => mon N (2 ^ i) (restr σ) * sp (σ y))
  have a := (mem_elems.1 k).1
  --> a : i < N
  simp only [cancel_sp, mon_xor, mon_pow a, restr_lt a]; /-> ⊢ (↑L ^ 3)⁻¹ * ((mean (cav L) fun σ => mon N A (restr σ) * sp (σ (pos L i))) * …) = (mean (cav L) fun σ => mon N A (restr σ) * sp (σ (pos L i))) * ((↑L ^ 3)⁻¹ * mean (cav L) fun σ => sp (σ (pos L i)) * sp (σ y)) -/ ring

lemma Φ_par (G : Good tt) {p m} (k : parity m + p = 1) : Φ L p (mon N m) = 0 := by
  rw [Φ, mean, Z, sum_odd _ (-1), zero_div]
  --> ⊢ ∀ (σ : T L → ℤˣ), cav L (-1 * σ) * (mon N m (restr (-1 * σ)) * mag (-1 * σ) ^ p) = -(cav L σ * (mon N m (restr σ) * mag σ ^ p))
  intro σ
  --> σ : T L → ℤˣ
  have a := isChar_mon m (-1) σ
  --> a : (fun σ => mon N m (restr σ)) (-1 * σ) = (fun σ => mon N m (restr σ)) (-1) * (fun σ => mon N m (restr σ)) σ
  have b : mon N m (restr (-1 : T L → ℤˣ)) = (-1) ^ parity m := by
    rw [← mon_minus]; /-> ⊢ mon N m (restr (-1)) = mon N m fun x => -1 -/ exact prod_congr rfl fun i k => by rw [restr_lt (mem_range.1 k)]; /-> i : ℕ;  k : i ∈ range N  ⊢ (if m.testBit i = true then sp ((-1) (pos L i)) else 1) = if m.testBit i = true then sp ((fun x => -1) i) else 1 -/ rfl
  have c : mag (-σ) = -mag σ := by simp [mag, neg_div]
  have d : -1 * σ = -σ := by funext x; /-> x : T L  ⊢ (-1 * σ) x = (-σ) x -/ simp
  simp only [b, d] at a
  --> a : mon N m (restr (-σ)) = (-1) ^ parity m * mon N m (restr σ)
  simp only [d, a, c, (ferro_cav G).even]
  --> ⊢ cav L σ * ((-1) ^ parity m * mon N m (restr σ) * (-mag σ) ^ p) = -(cav L σ * (mon N m (restr σ) * mag σ ^ p))
  rcases (by omega : parity m = 0 ∧ p = 1 ∨ parity m = 1 ∧ p = 0) with ⟨u, v⟩ | ⟨u, v⟩ <;> simp [u, v]

lemma Φ_inner (F : Facts) (G : Good tt) (hL : 10 ≤ L) {p m i : ℕ} (hp : p < 2) (h1 : n ≤ i) (h2 : i < N)
    (h3 : m.testBit i) : |Φ L p (mon N m)| ≤ ((L : ℝ) ^ 3)⁻¹ := by
  interval_cases p
  --> hp : 0 < 2  ⊢ |Φ L 0 (mon N m)| ≤ (↑L ^ 3)⁻¹
  · rw [Φ, mean, inner_zero F hL h1 h2 h3 _ fun _ => by simp]; /-> ⊢ |0 / Z (cav L) fun x => 1| ≤ (↑L ^ 3)⁻¹ -/ simp
  --> hp : 1 < 2  ⊢ |Φ L 1 (mon N m)| ≤ (↑L ^ 3)⁻¹
  · rw [Φ_one, sum_eq_single_of_mem (pos L i) (mem_univ _), abs_mul, abs_of_nonneg (by positivity)]
    --> ⊢ (↑L ^ 3)⁻¹ * |mean (cav L) fun σ => mon N m (restr σ) * sp (σ (pos L i))| ≤ (↑L ^ 3)⁻¹
    · exact mul_le_of_le_one_right (by positivity) (mean_abs G fun σ => by simp)
    --> ⊢ ∀ b ∈ univ, b ≠ pos L i → ((↑L ^ 3)⁻¹ * mean (cav L) fun σ => mon N m (restr σ) * sp (σ b)) = 0
    · intro y _ k
      --> y : T L;  a✝ : y ∈ univ;  k : y ≠ pos L i
      --> ⊢ ((↑L ^ 3)⁻¹ * mean (cav L) fun σ => mon N m (restr σ) * sp (σ y)) = 0
      rw [mean, inner_zero F hL h1 h2 h3 _ fun _ => by simp [k]]; /-> ⊢ (↑L ^ 3)⁻¹ * (0 / Z (cav L) fun x => 1) = 0 -/ simp

end Embed

lemma restr_bound (f : Cfg → ℝ) : ∃ C, ∀ L (σ : T L → ℤˣ), |f (restr σ)| ≤ C := by
  obtain ⟨C, hC⟩ := Finite.exists_le fun s : Fin N → ℤˣ => |f fun i => if k : i < N then s ⟨i, k⟩ else 1|
  --> C : ℝ;  hC : ∀ (i : Fin N → ℤˣ), |f fun i_1 => if k : i_1 < N then i ⟨i_1, k⟩ else 1| ≤ C
  exact ⟨C, fun L σ => hC fun i => σ (pos L i)⟩

/-- Long-range order on arbitrarily large tori gives a state that is correlated with the magnetization. -/
theorem exists_state (F : Facts) (G : Good tt) {ε : ℝ} (hε : 0 < ε)
    (k : ∃ᶠ l : ℕ in atTop, ε ≤ mean (gibbs tt) fun σ : T (l + 10) → ℤˣ => sp (σ (pos _ 0)) * mag σ) :
    ∃ φ, State φ ∧ 0 < φ 1 fun s => mon N 1 s * W s := by
  obtain ⟨U, hU⟩ := Ultrafilter.exists_le _ (h := frequently_iff_neBot.1 k)
  --> U : Ultrafilter ℕ
  --> hU : ↑U ≤ atTop ⊓ 𝓟 {x | ε ≤ mean (gibbs tt) fun σ => sp (σ (pos (x + 10) 0)) * mag σ}
  have : ∀ p f, ∃ x, Tendsto (fun l => Φ (l + 10) p f) U (𝓝 x) := fun p f => by
    --> p : ℕ;  f : Cfg → ℝ  ⊢ ∃ x, Tendsto (fun l => Φ (l + 10) p f) (↑U) (𝓝 x)
    obtain ⟨C, hC⟩ := restr_bound f
    --> C : ℝ;  hC : ∀ (L : ℕ) (σ : T L → ℤˣ), |f (restr σ)| ≤ C
    obtain ⟨x, -, hx⟩ := (isCompact_Icc (a := -C) (b := C)).ultrafilter_le_nhds' (U.map fun l => Φ (l + 10) p f)
      (Ultrafilter.mem_map.2 (univ_mem' fun l => abs_le.1 (mean_abs G fun σ => by
        --> l : ℕ;  σ : T (l + 10) → ℤˣ  ⊢ |f (restr σ) * mag σ ^ p| ≤ C
        rw [abs_mul, abs_pow]
        --> ⊢ |f (restr σ)| * |mag σ| ^ p ≤ C
        exact (mul_le_of_le_one_right (abs_nonneg _) (pow_le_one₀ (abs_nonneg _) (mag_abs σ))).trans (hC _ σ))))
    --> x : ℝ;  hx : ↑(Ultrafilter.map (fun l => Φ (l + 10) p f) U) ≤ 𝓝 x
    exact ⟨x, hx⟩
  choose φ t using this
  --> φ : ℕ → (Cfg → ℝ) → ℝ
  --> t : ∀ (p : ℕ) (f : Cfg → ℝ), Tendsto (fun l => Φ (l + 10) p f) (↑U) (𝓝 (φ p f))
  have hL : ∀ l, 10 ≤ l + 10 := fun l => by omega
  have same : ∀ {f g : ℕ → ℝ} {a b}, Tendsto f U (𝓝 a) → Tendsto g U (𝓝 b) → (∀ l, f l = g l) → a = b :=
    fun a b e => tendsto_nhds_unique (a.congr e) b
  have t2 := fun p f q g => (t p f).mul (t q g)
  --> t2 : ∀ (p : ℕ) (f : Cfg → ℝ) (q : ℕ) (g : Cfg → ℝ), Tendsto (fun x => Φ (x + 10) p f * Φ (x + 10) q g) (↑U) (𝓝 (φ p f * φ q g))
  refine ⟨φ, ⟨fun p k c f => ?_, ?_, fun m => ?_, fun p m e => ?_, fun p hp m i a b c => ?_,
    fun p hp A k c B hc => ?_, fun A q hq => ?_, fun A q hq => ?_, fun A => ?_, fun p g hg a b e => ?_,
    fun p g hg a b e => ?_⟩, ?_⟩
  --> p k : ℕ;  c : ℕ → ℝ;  f : ℕ → Cfg → ℝ
  --> ⊢ (φ p fun s => ∑ j ∈ range k, c j * f j s) = ∑ j ∈ range k, c j * φ p (f j)
  · refine same (t _ _) (tendsto_finsetSum _ fun j _ => (t p (f j)).const_mul (c j)) fun l => ?_
    --> l : ℕ
    --> ⊢ (Φ (l + 10) p fun s => ∑ j ∈ range k, c j * f j s) = ∑ c_1 ∈ range k, c c_1 * Φ (l + 10) p (f c_1)
    simp only [Φ, mean, ← mul_div_assoc, ← sum_div]; congr 1
    --> ⊢ (Z (cav (l + 10)) fun σ => (∑ j ∈ range k, c j * f j (restr σ)) * mag σ ^ p) = ∑ i ∈ range k, c i * Z (cav (l + 10)) fun σ => f i (restr σ) * mag σ ^ p
    simp only [Z, sum_mul, mul_sum]; rw [sum_comm]
    --> ⊢ ∑ y ∈ range k, ∑ x, cav (l + 10) x * (c y * f y (restr x) * mag x ^ p) = ∑ x ∈ range k, ∑ i, c x * (cav (l + 10) i * (f x (restr i) * mag i ^ p))
    exact sum_congr rfl fun _ _ => sum_congr rfl fun _ _ => by ring
  --> ⊢ φ 0 (mon N 0) = 1
  · exact same (t _ _) tendsto_const_nhds fun l => by simp [Φ_zero, mean_const G]
  --> m : ℕ  ⊢ φ 0 (mon N m) ≤ 1
  · exact le_of_tendsto' (t _ _) fun l => le_of_abs_le (mean_abs G fun σ => by simp)
  --> p m : ℕ;  e : parity m + p = 1  ⊢ φ p (mon N m) = 0
  · exact same (t _ _) tendsto_const_nhds fun l => Φ_par G e
  --> p : ℕ;  hp : p < 2;  m i : ℕ;  a : n ≤ i;  b : i < N;  c : m.testBit i = true  ⊢ φ p (mon N m) = 0
  · refine tendsto_nhds_unique (t _ _) (squeeze_zero_norm (fun l => Φ_inner F G (hL l) hp a b c) ?_)
    --> ⊢ Tendsto (fun l => (↑(l + 10) ^ 3)⁻¹) (↑U) (𝓝 0)
    exact (tendsto_inv_atTop_zero.comp ((tendsto_pow_atTop three_ne_zero).comp
      (tendsto_natCast_atTop_atTop.comp (tendsto_add_atTop_nat 10)))).mono_left (hU.trans inf_le_left)
  --> p : ℕ;  hp : p < 2;  A k : ℕ;  c : ℕ → ℝ;  B : ℕ → ℕ
  --> hc : ∀ (s : Cfg), 0 ≤ ∑ j ∈ range k, c j * mon N (B j) s
  --> ⊢ 0 ≤ ∑ j ∈ range k, c j * (φ p (mon N (A ^^^ B j)) * φ 0 (mon N (B j)))
  · exact ge_of_tendsto' (tendsto_finsetSum _ fun j _ => (t2 _ _ _ _).const_mul (c j)) fun l => Φ_gin G hp A k c B hc
  --> A q : ℕ;  hq : q ∈ elems A
  --> ⊢ φ 0 (mon N A) ≤ ∑ i ∈ (elems A).erase q, φ 0 (mon N (A ^^^ two i q)) * φ 0 (mon N (two i q))
  · exact le_of_tendsto_of_tendsto' (t _ _) (tendsto_finsetSum _ fun j _ => t2 _ _ _ _) fun l => Φ_even G hq
  --> A q : ℕ;  hq : q ∈ elems A
  --> ⊢ φ 1 (mon N A) ≤ φ 0 (mon N (A ^^^ 2 ^ q)) * φ 1 (mon N (2 ^ q)) + ∑ i ∈ (elems A).erase q, φ 1 (mon N (A ^^^ two i q)) * φ 0 (mon N (two i q))
  · exact le_of_tendsto_of_tendsto' (t _ _) ((t2 _ _ _ _).add (tendsto_finsetSum _ fun j _ => t2 _ _ _ _))
      fun l => Φ_odd G hq
  --> A : ℕ  ⊢ φ 1 (mon N A) ≤ ∑ i ∈ elems A, φ 0 (mon N (A ^^^ 2 ^ i)) * φ 1 (mon N (2 ^ i))
  · exact le_of_tendsto_of_tendsto' (t _ _) (tendsto_finsetSum _ fun j _ => t2 _ _ _ _) fun l => Φ_far G A
  --> p g : ℕ;  hg : g < ng;  a b : ℕ;  e : takes g a b = 1  ⊢ φ p (mon N b) = φ p (mon N a)
  · exact same (t _ _) (t _ _) fun l => Φ_sym F G (hL l) p hg e
  --> p g : ℕ;  hg : g < nm;  a b : ℕ;  e : takes g a b = 1
  --> ⊢ (φ p fun s => mon N b s * W s) = φ p fun s => mon N a s * W s
  · exact same (t _ _) (t _ _) fun l => Φ_move F (hL l) p hg e
  --> ⊢ 0 < φ 1 fun s => mon N 1 s * W s
  · obtain ⟨C, hC⟩ := restr_bound fun s => (W s)⁻¹
    --> C : ℝ;  hC : ∀ (L : ℕ) (σ : T L → ℤˣ), |(W (restr σ))⁻¹| ≤ C
    have C0 : 0 < C := (abs_pos_of_pos (inv_pos.2 (W_pos F G _))).trans_le (hC 1 1)
    have N0 : 0 < N := by have := f_half F; simp only [N, n]; /-> this : 0 < h  ⊢ 0 < h + h + ni -/ omega
    refine (mul_pos hε (inv_pos.2 C0)).trans_le (ge_of_tendsto (t _ _) ?_)
    --> ⊢ ∀ᶠ (c : ℕ) in ↑U, ε * C⁻¹ ≤ Φ (c + 10) 1 fun s => mon N 1 s * W s
    filter_upwards [le_principal_iff.1 (hU.trans inf_le_right)] with l hl
    --> l : ℕ;  hl : ε ≤ mean (gibbs tt) fun σ => sp (σ (pos (l + 10) 0)) * mag σ
    --> ⊢ ε * C⁻¹ ≤ Φ (l + 10) 1 fun s => mon N 1 s * W s
    have a : C⁻¹ ≤ mean (cav (l + 10)) fun σ => W (restr σ) := (mean_const G _).ge.trans
      (mean_mono G fun σ => inv_le_of_inv_le₀ (W_pos F G _) (le_of_abs_le (hC _ σ)))
    refine (mul_le_mul hl a (by positivity) (hε.le.trans hl)).trans_eq ?_
    --> ⊢ ((mean (gibbs tt) fun σ => sp (σ (pos (l + 10) 0)) * mag σ) * mean (cav (l + 10)) fun σ => W (restr σ)) = …
    have b : Z (cav (l + 10)) (fun σ => W (restr σ)) = Z (gibbs (L := l + 10) tt) fun _ => 1 := by
      simp [Z, gibbs_split F (hL l)]
    rw [Φ, mean, mean, mean, b, div_mul_div_cancel₀ (ferro_gibbs G).Z_pos.ne']; congr 1
    --> ⊢ (Z (gibbs tt) …) = Z (cav (l + 10)) fun σ => mon N 1 (restr σ) * W (restr σ) * mag σ ^ 1
    refine sum_congr rfl fun σ _ => ?_
    --> σ : T (l + 10) → ℤˣ;  x✝ : σ ∈ univ
    --> ⊢ gibbs tt σ * (fun σ => sp (σ (pos (l + 10) 0)) * mag σ) σ = cav (l + 10) σ * (fun σ => …) σ
    have := mon_pow N0 (restr σ)
    --> this : mon N (2 ^ 0) (restr σ) = sp (restr σ 0)
    rw [pow_zero, restr_lt N0] at this
    --> this : mon N 1 (restr σ) = sp (σ (pos (l + 10) 0))
    simp only [this, gibbs_split F (hL l)]; /-> ⊢ cav (l + 10) σ * W (restr σ) * (sp (σ (pos (l + 10) 0)) * mag σ) = cav (l + 10) σ * (sp (σ (pos (l + 10) 0)) * W (restr σ) * mag σ ^ 1) -/ ring

/-! ## Part 4. Correlations on the whole lattice as linear forms in the cavity moments -/

lemma sum_split (a b : ℕ) (f : ℕ → ℝ) :
    ∑ m ∈ range (a * b), f m = ∑ d ∈ range b, ∑ x ∈ range a, f (x + a * d) := by
  induction b with
  --> ⊢ ∑ m ∈ range (a * 0), f m = ∑ d ∈ range 0, ∑ x ∈ range a, f (x + a * d)
  | zero => simp
  --> ih : ∑ m ∈ range (a * b), f m = ∑ d ∈ range b, ∑ x ∈ range a, f (x + a * d)
  --> ⊢ ∑ m ∈ range (a * (b + 1)), f m = ∑ d ∈ range (b + 1), ∑ x ∈ range a, f (x + a * d)
  | succ b ih => rw [Nat.mul_succ, sum_range_add, ih, sum_range_succ]; /-> ⊢ ∑ d ∈ range b, ∑ x ∈ range a, f (x + a * d) + ∑ x ∈ range a, f (a * b + x) = ∑ x ∈ range b, ∑ x_1 ∈ range a, f (x_1 + a * x) + ∑ x ∈ range a, f (x + a * b) -/ simp only [add_comm]

lemma xor_split {a x y : ℕ} (hx : x < 2 ^ a) (hy : y < 2 ^ a) (c d : ℕ) :
    (x + 2 ^ a * c) ^^^ (y + 2 ^ a * d) = (x ^^^ y) + 2 ^ a * (c ^^^ d) := by
  refine Nat.eq_of_testBit_eq fun i => ?_
  --> i : ℕ  ⊢ (x + 2 ^ a * c ^^^ y + 2 ^ a * d).testBit i = ((x ^^^ y) + 2 ^ a * (c ^^^ d)).testBit i
  simp only [add_comm _ (2 ^ a * _), Nat.testBit_xor, Nat.testBit_two_pow_mul_add _ hx,
    Nat.testBit_two_pow_mul_add _ hy, Nat.testBit_two_pow_mul_add _ (Nat.xor_lt_two_pow hx hy)]
  --> ⊢ ((if i < a then x.testBit i else c.testBit (i - a)) ^^ if i < a then y.testBit i else d.testBit (i - a)) = if i < a then x.testBit i ^^ y.testBit i else c.testBit (i - a) ^^ d.testBit (i - a)
  split_ifs <;> rfl

def ms (s m : ℕ) (σ : Cfg) : ℝ := mon (h + ni) m fun i => σ (loc s i)

lemma side_eq (F : Facts) {s} (hs : s < 2) (σ : Cfg) : ∀ k ≤ nb s, ∀ A < 2 ^ (h + ni),
    ms s A σ * ∏ e ∈ range k, edge (s * nb 0 + e) σ = ∑ m ∈ range (2 ^ (h + ni)), side s k (A ^^^ m) * ms s m σ := by
  intro k
  --> k : ℕ  ⊢ k ≤ nb s → …
  induction k with
  --> ⊢ 0 ≤ nb s → ∀ A < 2 ^ (h + ni), ms s A σ * ∏ e ∈ range 0, edge (s * nb 0 + e) σ = ∑ m ∈ range (2 ^ (h + ni)), side s 0 (A ^^^ m) * ms s m σ
  | zero => intro _ A hA; unfold side; /-> a✝ : 0 ≤ nb s;  A : ℕ;  hA : A < 2 ^ (h + ni)  ⊢ … = ∑ x ∈ range (2 ^ (h + ni)), (have e := s * nb 0 + (0 - 1); if 0 = 0 then if A ^^^ x = 0 then 1 else 0 else side s (0 - 1) (A ^^^ x) + th (ed e) * side s (0 - 1) (bxor (two (lu e) (lv e)) (A ^^^ x))) * ms s x σ -/ simp [hA]
  | succ k ih =>
    --> ih : k ≤ nb s → ∀ A < 2 ^ (h + ni), ms s A σ * ∏ e ∈ range k, edge (s * nb 0 + e) σ = ∑ m ∈ range (2 ^ (h + ni)), side s k (A ^^^ m) * ms s m σ
    --> ⊢ k + 1 ≤ nb s → ∀ A < 2 ^ (h + ni), ms s A σ * ∏ e ∈ range (k + 1), edge (s * nb 0 + e) σ = ∑ m ∈ range (2 ^ (h + ni)), side s (k + 1) (A ^^^ m) * ms s m σ
    intro hk A hA
    --> hk : k + 1 ≤ nb s;  A : ℕ;  hA : A < 2 ^ (h + ni)
    obtain ⟨a, b, c, d⟩ := f_loc F s hs k hk
    --> a : lu (s * nb 0 + k) < h + ni;  b : lv (s * nb 0 + k) < h + ni
    --> c : loc s (lu (s * nb 0 + k)) = eu (s * nb 0 + k);  d : loc s (lv (s * nb 0 + k)) = ev (s * nb 0 + k)
    have e := ih (by omega) (two (lu (s * nb 0 + k)) (lv (s * nb 0 + k)) ^^^ A) (Nat.xor_lt_two_pow (by
      --> ⊢ two (lu (s * nb 0 + k)) (lv (s * nb 0 + k)) < 2 ^ (h + ni)
      rw [two_eq]; exact Nat.xor_lt_two_pow (Nat.pow_lt_pow_right one_lt_two a) (Nat.pow_lt_pow_right one_lt_two b)) hA)
    --> e : ms s (two (lu (s * nb 0 + k)) (lv (s * nb 0 + k)) ^^^ A) σ * ∏ e ∈ range k, edge (s * nb 0 + e) σ = ∑ m ∈ range (2 ^ (h + ni)), side s k (two (lu (s * nb 0 + k)) (lv (s * nb 0 + k)) ^^^ A ^^^ m) * ms s m σ
    have r : ∀ m, side s (k + 1) m = side s k m +
        th (ed (s * nb 0 + k)) * side s k (two (lu (s * nb 0 + k)) (lv (s * nb 0 + k)) ^^^ m) := fun m => by
      --> m : ℕ
      --> ⊢ side s (k + 1) m = side s k m + th (ed (s * nb 0 + k)) * side s k (two (lu (s * nb 0 + k)) (lv (s * nb 0 + k)) ^^^ m)
      rw [side]; /-> ⊢ (if k + 1 = 0 then if m = 0 then 1 else 0 else side s (k + 1 - 1) m + th (ed (s * nb 0 + (k + 1 - 1))) * side s (k + 1 - 1) (bxor (two (lu (s * nb 0 + (k + 1 - 1))) (lv (s * nb 0 + (k + 1 - 1)))) m)) = … -/ simp
    simp only [r, add_mul, sum_add_distrib, mul_assoc, ← mul_sum, ← Nat.xor_assoc, ← e, ← ih (by omega) A hA]
    --> ⊢ … = ms s A σ * ∏ e ∈ range k, edge (s * nb 0 + e) σ + th (ed (s * nb 0 + k)) * (ms s (two (lu (s * nb 0 + k)) (lv (s * nb 0 + k)) ^^^ A) σ * ∏ e ∈ range k, edge (s * nb 0 + e) σ)
    rw [prod_range_succ, edge]
    --> ⊢ ms s A σ * ((∏ x ∈ range k, edge (s * nb 0 + x) σ) * (1 + th (ed (s * nb 0 + k)) * (sp (σ (eu (s * nb 0 + k))) * sp (σ (ev (s * nb 0 + k)))))) = …
    simp only [ms, mon_xor, mon_two a b, c, d]; /-> ⊢ (mon (h + ni) A fun i => σ (loc s i)) * … = (mon (h + ni) A fun i => σ (loc s i)) * ∏ x ∈ range k, edge (s * nb 0 + x) σ + th (ed (s * nb 0 + k)) * ((sp (σ (eu (s * nb 0 + k))) * sp (σ (ev (s * nb 0 + k))) * mon (h + ni) A fun i => σ (loc s i)) * ∏ x ∈ range k, edge (s * nb 0 + x) σ) -/ ring

lemma halves_lt {x y : ℕ} (hx : x < 2 ^ h) (hy : y < 2 ^ h) : x + 2 ^ h * y < 2 ^ n := by
  rw [n, pow_add]; /-> ⊢ x + 2 ^ h * y < 2 ^ h * 2 ^ h -/ nlinarith

lemma ms_mul {x y : ℕ} (hx : x < 2 ^ h) (hy : y < 2 ^ h) (c d σ) :
    ms 0 (x + 2 ^ h * c) σ * ms 1 (y + 2 ^ h * d) σ = mon N (x + 2 ^ h * y + 2 ^ n * (c ^^^ d)) σ := by
  have a : ∀ s z, (mon h z fun i => σ (loc s i)) = mon h z fun i => σ (s * h + i) := fun s z =>
    prod_congr rfl fun i k => by simp [loc, mem_range.1 k]
  rw [N, mon_split (halves_lt hx hy), n, mon_split hx, ms, ms, mon_split hx, mon_split hy, a, a, mon_xor]
  --> ⊢ ((mon h x fun i => σ (0 * h + i)) * mon ni c fun i => σ (loc 0 (h + i))) * ((mon h y fun i => σ (1 * h + i)) * mon ni d fun i => σ (loc 1 (h + i))) = (mon h x σ * mon h y fun i => σ (h + i)) * ((mon ni c fun i => σ (h + h + i)) * mon ni d fun i => σ (h + h + i))
  simp [loc, add_assoc]; /-> ⊢ ((mon h x fun i => σ i) * mon ni c fun i => σ (h + (h + i))) * ((mon h y fun i => σ (h + i)) * mon ni d fun i => σ (h + (h + i))) = … * ((mon ni c fun i => σ (h + (h + i))) * mon ni d fun i => σ (h + (h + i))) -/ ring

section Rows
variable {φ : ℕ → (Cfg → ℝ) → ℝ}

lemma expand (F : Facts) (S : State φ) {p a c : ℕ} (hp : p < 2) (ha : a < 2 ^ n) (hc : c < 2 ^ ni) :
    φ p (fun s => mon N (a + 2 ^ n * c) s * W s) = ∑ B ∈ range (2 ^ n), weight c (a ^^^ B) * φ p (mon N B) := by
  have P : 0 < 2 ^ h := by positivity
  have nn : 2 ^ n = 2 ^ h * 2 ^ h := pow_add _ _ _
  obtain ⟨u, v, hu, hv, rfl⟩ : ∃ u v, u < 2 ^ h ∧ v < 2 ^ h ∧ a = u + 2 ^ h * v :=
    ⟨a % 2 ^ h, a / 2 ^ h, Nat.mod_lt _ P, Nat.div_lt_of_lt_mul (nn ▸ ha), (Nat.mod_add_div _ _).symm⟩
  --> ⊢ (φ p fun s => mon N (u + 2 ^ h * v + 2 ^ n * c) s * W s) = ∑ B ∈ range (2 ^ n), weight c (u + 2 ^ h * v ^^^ B) * φ p (mon N B)
  have e : ∀ s, mon N (u + 2 ^ h * v + 2 ^ n * c) s * W s =
      ∑ m ∈ range (2 ^ (h + ni)), side 0 (nb 0) ((u + 2 ^ h * c) ^^^ m) *
      ∑ m' ∈ range (2 ^ (h + ni)), side 1 (nb 1) ((v + 2 ^ h * 0) ^^^ m') * (ms 0 m s * ms 1 m' s) := fun s => by
    --> s : Cfg
    --> ⊢ … = ∑ m ∈ range (2 ^ (h + ni)), side 0 (nb 0) (u + 2 ^ h * c ^^^ m) * ∑ m' ∈ range (2 ^ (h + ni)), side 1 (nb 1) (v + 2 ^ h * 0 ^^^ m') * (ms 0 m s * ms 1 m' s)
    simp only [mul_left_comm _ (ms 0 _ s), ← mul_sum, mul_comm (ms 0 _ s) (side 0 _ _ * _)]
    --> ⊢ … = ∑ x ∈ range (2 ^ (h + ni)), (side 0 (nb 0) (u + 2 ^ h * c ^^^ x) * ∑ i ∈ range (2 ^ (h + ni)), side 1 (nb 1) (v + 2 ^ h * 0 ^^^ i) * ms 1 i s) * ms 0 x s
    simp only [mul_right_comm _ _ (ms 0 _ s), ← sum_mul]
    --> ⊢ … = (∑ i ∈ range (2 ^ (h + ni)), side 0 (nb 0) (u + 2 ^ h * c ^^^ i) * ms 0 i s) * …
    rw [← side_eq F two_pos s _ le_rfl _ (by rw [pow_add]; /-> ⊢ u + 2 ^ h * c < 2 ^ h * 2 ^ ni -/ nlinarith),
      ← side_eq F one_lt_two s _ le_rfl _ (by rw [pow_add]; nlinarith), mul_mul_mul_comm, ms_mul hu hv,
      W, nE, prod_range_add]
    --> ⊢ mon N (u + 2 ^ h * v + 2 ^ n * c) s * ((∏ x ∈ range (nb 0), edge x s) * ∏ x ∈ range (nb 1), edge (nb 0 + x) s) = mon N (u + 2 ^ h * v + 2 ^ n * (c ^^^ 0)) s * ((∏ e ∈ range (nb 0), edge (0 * nb 0 + e) s) * ∏ e ∈ range (nb 1), edge (1 * nb 0 + e) s)
    simp
  simp only [e, S.lin]
  --> ⊢ (∑ x ∈ range (2 ^ (h + ni)), side 0 (nb 0) (u + 2 ^ h * c ^^^ x) * ∑ j ∈ range (2 ^ (h + ni)), side 1 (nb 1) (v + 2 ^ h * 0 ^^^ j) * φ p fun s => ms 0 x s * ms 1 j s) = …
  conv_rhs => rw [nn, sum_split, sum_comm]
  --> ⊢ … = ∑ y ∈ range (2 ^ h), ∑ x ∈ range (2 ^ h), weight c (u + 2 ^ h * v ^^^ y + 2 ^ h * x) * φ p (mon N (y + 2 ^ h * x))
  simp only [pow_add, sum_split]
  --> ⊢ (∑ d ∈ range (2 ^ ni), ∑ x ∈ range (2 ^ h), side 0 (nb 0) (u + 2 ^ h * c ^^^ x + 2 ^ h * d) * ∑ d_1 ∈ range (2 ^ ni), ∑ x_1 ∈ range (2 ^ h), side 1 (nb 1) (v + 2 ^ h * 0 ^^^ x_1 + 2 ^ h * d_1) * φ p fun s => ms 0 (x + 2 ^ h * d) s * ms 1 (x_1 + 2 ^ h * d_1) s) = …
  rw [sum_comm]
  --> ⊢ (∑ y ∈ range (2 ^ h), ∑ x ∈ range (2 ^ ni), side 0 (nb 0) (u + 2 ^ h * c ^^^ y + 2 ^ h * x) * ∑ d ∈ range (2 ^ ni), ∑ x_1 ∈ range (2 ^ h), side 1 (nb 1) (v + 2 ^ h * 0 ^^^ x_1 + 2 ^ h * d) * φ p fun s => ms 0 (y + 2 ^ h * x) s * ms 1 (x_1 + 2 ^ h * d) s) = …
  refine sum_congr rfl fun x hx => ?_
  --> x : ℕ;  hx : x ∈ range (2 ^ h)
  --> ⊢ (∑ x_1 ∈ range (2 ^ ni), side 0 (nb 0) (u + 2 ^ h * c ^^^ x + 2 ^ h * x_1) * ∑ d ∈ range (2 ^ ni), ∑ x_2 ∈ range (2 ^ h), side 1 (nb 1) (v + 2 ^ h * 0 ^^^ x_2 + 2 ^ h * d) * φ p fun s => ms 0 (x + 2 ^ h * x_1) s * ms 1 (x_2 + 2 ^ h * d) s) = ∑ x_1 ∈ range (2 ^ h), weight c (u + 2 ^ h * v ^^^ x + 2 ^ h * x_1) * φ p (mon N (x + 2 ^ h * x_1))
  rw [mem_range] at hx
  --> hx : x < 2 ^ h
  simp only [weight, sum_mul, pw_eq, H, bxor_eq]
  --> ⊢ … = ∑ x_1 ∈ range (2 ^ h), ∑ i ∈ range (2 ^ ni), side 0 (nb 0) ((u + 2 ^ h * v ^^^ x + 2 ^ h * x_1) % 2 ^ h + 2 ^ h * (c ^^^ i)) * side 1 (nb 1) ((u + 2 ^ h * v ^^^ x + 2 ^ h * x_1) / 2 ^ h + 2 ^ h * i) * φ p (mon N (x + 2 ^ h * x_1))
  rw [sum_comm (s := range (2 ^ h))]
  --> ⊢ … = ∑ y ∈ range (2 ^ ni), ∑ x_1 ∈ range (2 ^ h), side 0 (nb 0) (… + 2 ^ h * (c ^^^ y)) * side 1 (nb 1) (… + 2 ^ h * y) * φ p (mon N (x + 2 ^ h * x_1))
  refine sum_congr rfl fun d hd => ?_
  --> d : ℕ;  hd : d ∈ range (2 ^ ni)
  --> ⊢ (side 0 (nb 0) (u + 2 ^ h * c ^^^ x + 2 ^ h * d) * ∑ d_1 ∈ range (2 ^ ni), ∑ x_1 ∈ range (2 ^ h), side 1 (nb 1) (v + 2 ^ h * 0 ^^^ x_1 + 2 ^ h * d_1) * φ p fun s => ms 0 (x + 2 ^ h * d) s * ms 1 (x_1 + 2 ^ h * d_1) s) = ∑ x_1 ∈ range (2 ^ h), side 0 (nb 0) (… + 2 ^ h * (c ^^^ d)) * side 1 (nb 1) (… + 2 ^ h * d) * φ p (mon N (x + 2 ^ h * x_1))
  rw [sum_comm, mul_sum]
  --> ⊢ (∑ i ∈ range (2 ^ h), … * ∑ x_1 ∈ range (2 ^ ni), side 1 (nb 1) (v + 2 ^ h * 0 ^^^ i + 2 ^ h * x_1) * φ p fun s => ms 0 (x + 2 ^ h * d) s * ms 1 (i + 2 ^ h * x_1) s) = …
  refine sum_congr rfl fun y hy => ?_
  --> y : ℕ;  hy : y ∈ range (2 ^ h)
  --> ⊢ (… * ∑ x_1 ∈ range (2 ^ ni), side 1 (nb 1) (v + 2 ^ h * 0 ^^^ y + 2 ^ h * x_1) * φ p fun s => ms 0 (x + 2 ^ h * d) s * ms 1 (y + 2 ^ h * x_1) s) = side 0 (nb 0) ((u + 2 ^ h * v ^^^ x + 2 ^ h * y) % 2 ^ h + 2 ^ h * (c ^^^ d)) * side 1 (nb 1) ((u + 2 ^ h * v ^^^ x + 2 ^ h * y) / 2 ^ h + 2 ^ h * d) * φ p (mon N (x + 2 ^ h * y))
  rw [mem_range] at hy
  --> hy : y < 2 ^ h
  simp only [ms_mul hx hy, xor_split hu hx, xor_split hv hy]
  --> ⊢ (side 0 (nb 0) ((u ^^^ x) + 2 ^ h * (c ^^^ d)) * ∑ x_1 ∈ range (2 ^ ni), side 1 (nb 1) ((v ^^^ y) + 2 ^ h * (0 ^^^ x_1)) * φ p fun s => mon N (x + 2 ^ h * y + 2 ^ n * (d ^^^ x_1)) s) = side 0 (nb 0) (((u ^^^ x) + 2 ^ h * (v ^^^ y)) % 2 ^ h + 2 ^ h * (c ^^^ d)) * side 1 (nb 1) (((u ^^^ x) + 2 ^ h * (v ^^^ y)) / 2 ^ h + 2 ^ h * d) * φ p (mon N (x + 2 ^ h * y))
  rw [sum_eq_single_of_mem d hd]
  --> ⊢ … * (side 1 (nb 1) ((v ^^^ y) + 2 ^ h * (0 ^^^ d)) * φ p fun s => mon N (x + 2 ^ h * y + 2 ^ n * (d ^^^ d)) s) = …
  · have := Nat.xor_lt_two_pow hu hx
    --> this : u ^^^ x < 2 ^ h
    rw [Nat.add_mul_mod_self_left, Nat.mod_eq_of_lt this, Nat.add_mul_div_left _ _ P, Nat.div_eq_of_lt this]
    --> ⊢ … = side 0 (nb 0) ((u ^^^ x) + 2 ^ h * (c ^^^ d)) * side 1 (nb 1) (0 + (v ^^^ y) + 2 ^ h * d) * φ p (mon N (x + 2 ^ h * y))
    simp [mul_assoc]
  --> ⊢ ∀ b ∈ range (2 ^ ni), b ≠ d → (side 1 (nb 1) ((v ^^^ y) + 2 ^ h * (0 ^^^ b)) * φ p fun s => mon N (x + 2 ^ h * y + 2 ^ n * (d ^^^ b)) s) = 0
  · intro d' hd' k
    --> d' : ℕ;  hd' : d' ∈ range (2 ^ ni);  k : d' ≠ d
    --> ⊢ (side 1 (nb 1) ((v ^^^ y) + 2 ^ h * (0 ^^^ d')) * φ p fun s => mon N (x + 2 ^ h * y + 2 ^ n * (d ^^^ d')) s) = 0
    obtain ⟨i, t⟩ := Nat.exists_testBit_of_ne_zero (x := d ^^^ d') (by simpa using k.symm)
    --> i : ℕ;  t : (d ^^^ d').testBit i = true
    have : i < ni := (Nat.pow_lt_pow_iff_right one_lt_two).1
      ((Nat.ge_two_pow_of_testBit t).trans_lt (Nat.xor_lt_two_pow (mem_range.1 hd) (mem_range.1 hd')))
    refine mul_eq_zero_of_right _ (S.inner p hp _ (n + i) (by omega) (by rw [N]; omega) ?_)
    --> ⊢ (x + 2 ^ h * y + 2 ^ n * (d ^^^ d')).testBit (n + i) = true
    rw [add_comm _ (2 ^ n * _), Nat.testBit_two_pow_mul_add _ (halves_lt hx hy), if_neg (by omega),
      Nat.add_sub_cancel_left, t]

/-- A sum can be collected by keys, given any index that finds each of its terms. -/
lemma gather_eq {ι : Type} [DecidableEq ι] (s : Finset ι) (key at_ : ι → ℕ) (item : ℕ → ℕ → ι) (a b : ℕ → ℕ) (K : ℕ)
    (f : ι → ℝ) (x : ℕ → ℝ)
    (k : ∀ i ∈ s, key i < K ∧ a (key i) ≤ at_ i ∧ at_ i < b (key i) ∧ item (key i) (at_ i) = i) :
    ∑ i ∈ s, f i * x (key i) = ∑ v ∈ range K, (∑ j ∈ range (b v - a v),
      if item v (a v + j) ∈ s ∧ key (item v (a v + j)) = v ∧ at_ (item v (a v + j)) = a v + j
      then f (item v (a v + j)) else 0) * x v := by
  rw [← sum_fiberwise_of_maps_to (g := key) (t := range K) fun i m => mem_range.2 (k i m).1]
  --> ⊢ ∑ j ∈ range K, ∑ i ∈ s with key i = j, f i * x (key i) = …
  refine sum_congr rfl fun v _ => ?_
  --> v : ℕ;  x✝ : v ∈ range K  ⊢ ∑ i ∈ s with key i = v, f i * x (key i) = …
  rw [← sum_Ico_eq_sum_range (fun j => if item v j ∈ s ∧ key (item v j) = v ∧ at_ (item v j) = j then f (item v j) else 0),
    ← sum_filter, sum_mul]
  --> ⊢ … = ∑ i ∈ Ico (a v) (b v) with item v i ∈ s ∧ key (item v i) = v ∧ at_ (item v i) = i, f (item v i) * x v
  refine sum_nbij' at_ (item v) ?_ ?_ ?_ ?_ ?_ <;> simp only [mem_filter, mem_Ico]
  --> ⊢ ∀ (a_1 : ι), a_1 ∈ s ∧ key a_1 = v → (a v ≤ at_ a_1 ∧ at_ a_1 < b v) ∧ item v (at_ a_1) ∈ s ∧ key (item v (at_ a_1)) = v ∧ at_ (item v (at_ a_1)) = at_ a_1
  · rintro i ⟨m, rfl⟩; obtain ⟨-, c, d, e⟩ := k i m; /-> i : ι;  m : i ∈ s;  x✝ : key i ∈ range K;  c : a (key i) ≤ at_ i;  d : at_ i < b (key i);  e : item (key i) (at_ i) = i  ⊢ (a (key i) ≤ at_ i ∧ at_ i < b (key i)) ∧ item (key i) (at_ i) ∈ s ∧ key (item (key i) (at_ i)) = key i ∧ at_ (item (key i) (at_ i)) = at_ i -/ simp [c, d, e, m]
  --> ⊢ ∀ (a_1 : ℕ), (a v ≤ a_1 ∧ a_1 < b v) ∧ item v a_1 ∈ s ∧ key (item v a_1) = v ∧ at_ (item v a_1) = a_1 → item v a_1 ∈ s ∧ key (item v a_1) = v
  · exact fun j c => ⟨c.2.1, c.2.2.1⟩
  --> ⊢ ∀ (a : ι), a ∈ s ∧ key a = v → item v (at_ a) = a
  · rintro i ⟨m, rfl⟩; /-> i : ι;  m : i ∈ s;  x✝ : key i ∈ range K  ⊢ item (key i) (at_ i) = i -/ exact (k i m).2.2.2
  --> ⊢ ∀ (a_1 : ℕ), (a v ≤ a_1 ∧ a_1 < b v) ∧ item v a_1 ∈ s ∧ key (item v a_1) = v ∧ at_ (item v a_1) = a_1 → at_ (item v a_1) = a_1
  · exact fun j c => c.2.2.2
  --> ⊢ ∀ (a : ι), a ∈ s ∧ key a = v → f a * x (key a) = f (item v (at_ a)) * x v
  · rintro i ⟨m, rfl⟩; /-> i : ι;  m : i ∈ s;  x✝ : key i ∈ range K  ⊢ f i * x (key i) = f (item (key i) (at_ i)) * x (key i) -/ rw [(k i m).2.2.2]

lemma orbit_eq (F : Facts) (S : State φ) (p) {m} (k : m < 2 ^ n) : φ p (mon N (rep (vi m))) = φ p (mon N m) :=
  (S.sym p _ (f_orbit F m k).2.1 _ _ (f_orbit F m k).2.2.2).symm

lemma full_eq (F : Facts) (S : State φ) {p a c : ℕ} (hp : p < 2) (ha : a < 2 ^ n) (hc : inside c < 2 ^ ni) :
    φ p (fun s => mon N (a + 2 ^ n * inside c) s * W s) = ∑ v ∈ range nv, full c a v * φ p (mon N (rep v)) := by
  rw [expand F S hp ha hc, sum_congr rfl fun B k => by rw [← orbit_eq F S p (mem_range.1 k)],
    gather_eq (range (2 ^ n)) vi which member (fun _ => 0) (fun _ => ng) nv _ fun v => φ p (mon N (rep v))]
  --> ⊢ ∑ v ∈ range nv, (∑ j ∈ range (ng - 0), if member v (0 + j) ∈ range (2 ^ n) ∧ vi (member v (0 + j)) = v ∧ which (member v (0 + j)) = 0 + j then weight (inside c) (a ^^^ member v (0 + j)) else 0) * φ p (mon N (rep v)) = …
  · have l : ∀ m, lookup c m = weight (inside c) m := fun m => by
      --> m : ℕ  ⊢ lookup c m = weight (inside c) m
      unfold lookup weights; split_ifs with k
      swap; /-> k : ¬(stored c (m / 2) = m ∧ m < H * H)  ⊢ weight (inside c) m = weight (inside c) m -/ · rfl
      --> k : stored c (m / 2) = m ∧ m < H * H
      --> ⊢ quick (inside c) (stored c (m / 2) % H) (stored c (m / 2) / H) = weight (inside c) m
      obtain ⟨u, w⟩ := f_support F _ (Nat.div_lt_of_lt_mul k.2)
      --> u : ∀ d < pw ni, nonzero (m / H) d < nonzero (m / H) (pw ni) ∧ support (m / H) (nonzero (m / H) d) = d ∨ sides 1 (m / H) d = 0
      --> w : ∀ j < nonzero (m / H) (pw ni), support (m / H) j < pw ni ∧ nonzero (m / H) (support (m / H) j) = j
      rw [k.1]
      --> ⊢ quick (inside c) (m % H) (m / H) = weight (inside c) m
      refine sum_of_injOn (Numerics.support (m / H)) (fun i a j b e => ?_)
        (fun j a => mem_range.2 (w j (mem_range.1 a)).1) (fun d a b => ?_) fun _ _ => rfl
      --> ha : a✝ < 2 ^ n;  i : ℕ;  a : i ∈ ↑(range (nonzero (m / H) (pw ni)));  j : ℕ
      --> b : j ∈ ↑(range (nonzero (m / H) (pw ni)));  e : support (m / H) i = support (m / H) j  ⊢ i = j
      · rw [← (w i (mem_range.1 a)).2, e, (w j (mem_range.1 b)).2]
      --> ha : a✝ < 2 ^ n;  d : ℕ;  a : d ∈ range (pw ni)
      --> b : d ∉ support (m / H) '' ↑(range (nonzero (m / H) (pw ni)))
      --> ⊢ side 0 (nb 0) (m % H + H * bxor (inside c) d) * side 1 (nb 1) (m / H + H * d) = 0
      · exact mul_eq_zero_of_right _ ((u d (mem_range.1 a)).resolve_left fun e => b ⟨_, mem_range.2 e.1, e.2⟩)
    refine sum_congr rfl fun v _ => congrArg (· * _) (sum_congr rfl fun g _ => ?_)
    --> v : ℕ;  x✝¹ : v ∈ range nv;  g : ℕ;  x✝ : g ∈ range ng
    --> ⊢ (if member v (0 + g) ∈ range (2 ^ n) ∧ vi (member v (0 + g)) = v ∧ which (member v (0 + g)) = 0 + g then weight (inside c) (a ^^^ member v (0 + g)) else 0) = if counts v g = 1 then lookup c (bxor a (member v g)) else 0
    have k : counts v g = 1 ↔ member v g < 2 ^ n ∧ vi (member v g) = v ∧ which (member v g) = g :=
      ⟨of_ite, fun k => if_pos k⟩
    simp [l, k]
  --> ⊢ ∀ i ∈ range (2 ^ n), vi i < nv ∧ 0 ≤ which i ∧ which i < ng ∧ member (vi i) (which i) = i
  · intro m k
    --> m : ℕ;  k : m ∈ range (2 ^ n)  ⊢ vi m < nv ∧ 0 ≤ which m ∧ which m < ng ∧ member (vi m) (which m) = m
    obtain ⟨a, b, c, -⟩ := f_orbit F m (mem_range.1 k)
    --> ha : a✝ < 2 ^ n;  hc : inside c✝ < 2 ^ ni;  a : vi m < nv;  b : which m < ng
    --> c : member (vi m) (which m) = m
    exact ⟨a, Nat.zero_le _, b, c⟩

lemma nmask_lt {q j} (hq : q ≤ n) (hj : j < n) : nmask q j < 2 ^ n := by
  have := Nat.pow_lt_pow_right one_lt_two hj
  --> this : 2 ^ j < 2 ^ n
  unfold nmask; split_ifs
  --> h✝ : q = n ∨ j = q  ⊢ pw j < 2 ^ n
  · exact this
  --> h✝ : ¬(q = n ∨ j = q)  ⊢ two j q < 2 ^ n
  · rw [two_eq]; /-> ⊢ 2 ^ j ^^^ 2 ^ q < 2 ^ n -/ exact Nat.xor_lt_two_pow this (Nat.pow_lt_pow_right one_lt_two (by omega))

/-- The finite system that the certificate refutes. `X m` is the normalized cavity moment of the set `m`. -/
structure Sol (X : ℕ → ℝ) : Prop where
  one : X 0 = 1
  le_one : ∀ m, parity m = 0 → X m ≤ 1
  total : ∑ i ∈ range n, X (2 ^ i) = n
  orbit : ∀ m < 2 ^ n, X (rep (vi m)) = X m
  gin : ∀ A k (c : ℕ → ℝ) (B : ℕ → ℕ), (∀ j, parity (B j) = 0) → (∀ s, 0 ≤ ∑ j ∈ range k, c j * mon N (B j) s) →
    0 ≤ ∑ j ∈ range k, c j * (X (A ^^^ B j) * X (B j))
  newman : ∀ A < 2 ^ n, ∀ q, (q < n ∧ bit A q = 1 ∨ q = n ∧ parity A = 1) → X A ≤
    ∑ j ∈ range n, if bit A j = 1 ∧ (j ≠ q ∨ parity A = 1) then X (A ^^^ nmask q j) * X (nmask q j) else 0
  eqn : ∀ p < 2, ∀ k < nq, ∑ v ∈ range nv, (if vpar v = p then equation v k * X (rep v) else 0) = 0

lemma State.nonneg (S : State φ) {p} (hp : p < 2) (A) : 0 ≤ φ p (mon N A) := by
  simpa [S.one] using S.gin p hp A 1 (fun _ => 1) (fun _ => 0) (by simp)

lemma elems_eq {A} (hA : A < 2 ^ n) : elems A = (range n).filter fun j => bit A j = 1 := by
  ext j
  --> j : ℕ  ⊢ j ∈ elems A ↔ j ∈ {j ∈ range n | bit A j = 1}
  simp only [mem_elems, mem_filter, mem_range, bit_one]
  --> ⊢ j < N ∧ A.testBit j = true ↔ j < n ∧ A.testBit j = true
  exact and_congr_left fun t => ⟨fun _ => (Nat.pow_lt_pow_iff_right one_lt_two).1
    ((Nat.ge_two_pow_of_testBit t).trans_lt hA), fun k => k.trans_le n_le⟩

theorem exists_sol (F : Facts) (S : State φ) (order : 0 < φ 1 fun s => mon N 1 s * W s) : ∃ X, Sol X := by
  have n0 : 0 < n := by have := f_half F; rw [n]; /-> this : 0 < h  ⊢ 0 < h + h -/ omega
  have w : 0 < ∑ i ∈ range n, φ 1 (mon N (2 ^ i)) := by
    refine (sum_nonneg fun i _ => S.nonneg one_lt_two _).lt_of_ne' fun k => order.ne' ?_
    --> k : ∑ i ∈ range n, φ 1 (mon N (2 ^ i)) = 0  ⊢ (φ 1 fun s => mon N 1 s * W s) = 0
    have z := (sum_eq_zero_iff_of_nonneg fun i _ => S.nonneg one_lt_two _).1 k
    --> z : ∀ i ∈ range n, φ 1 (mon N (2 ^ i)) = 0
    refine (expand F S (a := 1) (c := 0) one_lt_two (Nat.one_lt_two_pow n0.ne') (by positivity)).trans
      (sum_eq_zero fun B hB => mul_eq_zero_of_right _ (le_antisymm ((S.far B).trans_eq ?_) (S.nonneg one_lt_two _)))
    --> B : ℕ;  hB : B ∈ range (2 ^ n)  ⊢ ∑ i ∈ elems B, φ 0 (mon N (B ^^^ 2 ^ i)) * φ 1 (mon N (2 ^ i)) = 0
    rw [elems_eq (mem_range.1 hB)]
    --> ⊢ ∑ i ∈ range n with bit B i = 1, φ 0 (mon N (B ^^^ 2 ^ i)) * φ 1 (mon N (2 ^ i)) = 0
    exact sum_eq_zero fun i m => by rw [z i (mem_filter.1 m).1, mul_zero]
  obtain ⟨κ, k0, k1⟩ : ∃ κ : ℝ, 0 ≤ κ ∧ κ * ∑ i ∈ range n, φ 1 (mon N (2 ^ i)) = n :=
    ⟨n / _, div_nonneg (Nat.cast_nonneg _) w.le, div_mul_cancel₀ _ w.ne'⟩
  obtain ⟨X, hX⟩ : ∃ X : ℕ → ℝ, ∀ m, X m = φ 0 (mon N m) + κ * φ 1 (mon N m) := ⟨_, fun _ => rfl⟩
  have X0 : ∀ {m}, parity m = 0 → X m = φ 0 (mon N m) := fun k => by simp [hX, S.par 1 _ (by rw [k])]
  have X1 : ∀ {m}, parity m = 1 → X m = κ * φ 1 (mon N m) := fun k => by simp [hX, S.par 0 _ (by rw [k])]
  refine ⟨X, (X0 parity_zero).trans S.one, fun m k => (X0 k).trans_le (S.le_one m), ?_, fun m k => ?_,
    fun A k c B hB hc => ?_, fun A hA q hq => ?_, fun p hp k hk => ?_⟩
  --> ⊢ ∑ i ∈ range n, X (2 ^ i) = ↑n
  · rw [← k1, mul_sum]; /-> ⊢ ∑ i ∈ range n, X (2 ^ i) = ∑ i ∈ range n, κ * φ 1 (mon N (2 ^ i)) -/ exact sum_congr rfl fun i k => X1 (parity_pow (mem_range.1 k))
  --> m : ℕ;  k : m < 2 ^ n  ⊢ X (rep (vi m)) = X m
  · simp only [hX, orbit_eq F S _ k]
  --> A k : ℕ;  c : ℕ → ℝ;  B : ℕ → ℕ;  hB : ∀ (j : ℕ), parity (B j) = 0
  --> hc : ∀ (s : Cfg), 0 ≤ ∑ j ∈ range k, c j * mon N (B j) s
  --> ⊢ 0 ≤ ∑ j ∈ range k, c j * (X (A ^^^ B j) * X (B j))
  · refine (add_nonneg (S.gin 0 two_pos A k c B hc) (mul_nonneg k0 (S.gin 1 one_lt_two A k c B hc))).trans_eq ?_
    --> ⊢ ∑ j ∈ range k, c j * (φ 0 (mon N (A ^^^ B j)) * φ 0 (mon N (B j))) + κ * ∑ j ∈ range k, c j * (φ 1 (mon N (A ^^^ B j)) * φ 0 (mon N (B j))) = …
    rw [mul_sum, ← sum_add_distrib]
    --> ⊢ ∑ x ∈ range k, (c x * (φ 0 (mon N (A ^^^ B x)) * φ 0 (mon N (B x))) + κ * (c x * (φ 1 (mon N (A ^^^ B x)) * φ 0 (mon N (B x))))) = …
    exact sum_congr rfl fun j _ => by rw [X0 (hB j), hX]; /-> j : ℕ;  x✝ : j ∈ range k  ⊢ c j * (φ 0 (mon N (A ^^^ B j)) * φ 0 (mon N (B j))) + κ * (c j * (φ 1 (mon N (A ^^^ B j)) * φ 0 (mon N (B j)))) = c j * ((φ 0 (mon N (A ^^^ B j)) + κ * φ 1 (mon N (A ^^^ B j))) * φ 0 (mon N (B j))) -/ ring
  --> A : ℕ;  hA : A < 2 ^ n;  q : ℕ;  hq : q < n ∧ bit A q = 1 ∨ q = n ∧ parity A = 1
  --> ⊢ X A ≤ ∑ j ∈ range n, if bit A j = 1 ∧ (j ≠ q ∨ parity A = 1) then X (A ^^^ nmask q j) * X (nmask q j) else 0
  · simp only [ite_and]; rw [← sum_filter, ← elems_eq hA]
    --> ⊢ X A ≤ ∑ a ∈ elems A, if a ≠ q ∨ parity A = 1 then X (A ^^^ nmask q a) * X (nmask q a) else 0
    have lt : ∀ j ∈ elems A, j < n := fun j k => by rw [elems_eq hA] at k; /-> j : ℕ;  k : j ∈ {j ∈ range n | bit A j = 1}  ⊢ j < n -/ exact mem_range.1 (mem_filter.1 k).1
    rcases hq with ⟨a, b⟩ | ⟨rfl, b⟩
    --> a : q < n;  b : bit A q = 1
    · have m : q ∈ elems A := mem_elems.2 ⟨a.trans_le n_le, bit_one.1 b⟩
      have nm : ∀ j ∈ (elems A).erase q, nmask q j = two j q ∧ parity (two j q) = 0 := fun j k =>
        ⟨by simp [nmask, a.ne, ne_of_mem_erase k], parity_two (lt j (mem_of_mem_erase k)) a⟩
      rw [← add_sum_erase _ _ m]
      --> ⊢ X A ≤ (if q ≠ q ∨ parity A = 1 then X (A ^^^ nmask q q) * X (nmask q q) else 0) + ∑ x ∈ (elems A).erase q, if x ≠ q ∨ parity A = 1 then X (A ^^^ nmask q x) * X (nmask q x) else 0
      rcases (by have := parity_lt A; omega : parity A = 0 ∨ parity A = 1) with e | e
      --> e : parity A = 0
      · rw [if_neg (by simp [e]), zero_add, X0 e]
        --> ⊢ φ 0 (mon N A) ≤ …
        refine (S.even A q m).trans_eq (sum_congr rfl fun j k => ?_)
        --> j : ℕ;  k : j ∈ (elems A).erase q
        --> ⊢ φ 0 (mon N (A ^^^ two j q)) * φ 0 (mon N (two j q)) = if j ≠ q ∨ parity A = 1 then X (A ^^^ nmask q j) * X (nmask q j) else 0
        rw [if_pos (.inl (ne_of_mem_erase k)), (nm j k).1, X0 (nm j k).2, X0 (by rw [parity_xor, e, (nm j k).2])]
      --> e : parity A = 1
      · rw [X1 e]
        --> ⊢ κ * φ 1 (mon N A) ≤ …
        refine (mul_le_mul_of_nonneg_left (S.odd A q m) k0).trans_eq ?_
        --> ⊢ κ * (φ 0 (mon N (A ^^^ 2 ^ q)) * φ 1 (mon N (2 ^ q)) + ∑ i ∈ (elems A).erase q, φ 1 (mon N (A ^^^ two i q)) * φ 0 (mon N (two i q))) = …
        simp only [e, or_true, if_true]
        --> ⊢ … = X (A ^^^ nmask q q) * X (nmask q q) + ∑ x ∈ (elems A).erase q, X (A ^^^ nmask q x) * X (nmask q x)
        rw [mul_add, mul_sum]; congr 1
        --> ⊢ κ * (φ 0 (mon N (A ^^^ 2 ^ q)) * φ 1 (mon N (2 ^ q))) = X (A ^^^ nmask q q) * X (nmask q q)
        · rw [show nmask q q = 2 ^ q by simp [nmask], X1 (parity_pow a), X0 (by rw [parity_xor, e, parity_pow a])]; /-> ⊢ κ * (φ 0 (mon N (A ^^^ 2 ^ q)) * φ 1 (mon N (2 ^ q))) = φ 0 (mon N (A ^^^ 2 ^ q)) * (κ * φ 1 (mon N (2 ^ q))) -/ ring
        --> ⊢ ∑ i ∈ (elems A).erase q, κ * (φ 1 (mon N (A ^^^ two i q)) * φ 0 (mon N (two i q))) = …
        · refine sum_congr rfl fun j k => ?_
          --> j : ℕ;  k : j ∈ (elems A).erase q
          --> ⊢ κ * (φ 1 (mon N (A ^^^ two j q)) * φ 0 (mon N (two j q))) = X (A ^^^ nmask q j) * X (nmask q j)
          rw [(nm j k).1, X0 (nm j k).2, X1 (by rw [parity_xor, e, (nm j k).2])]; /-> ⊢ … = κ * φ 1 (mon N (A ^^^ two j q)) * φ 0 (mon N (two j q)) -/ ring
    --> b : parity A = 1
    --> ⊢ X A ≤ ∑ a ∈ elems A, if a ≠ n ∨ parity A = 1 then X (A ^^^ nmask n a) * X (nmask n a) else 0
    · rw [X1 b]
      --> ⊢ κ * φ 1 (mon N A) ≤ ∑ a ∈ elems A, if a ≠ n ∨ parity A = 1 then X (A ^^^ nmask n a) * X (nmask n a) else 0
      refine (mul_le_mul_of_nonneg_left (S.far A) k0).trans_eq ?_
      --> ⊢ κ * ∑ i ∈ elems A, φ 0 (mon N (A ^^^ 2 ^ i)) * φ 1 (mon N (2 ^ i)) = …
      rw [mul_sum]; refine sum_congr rfl fun j k => ?_
      --> j : ℕ;  k : j ∈ elems A
      --> ⊢ κ * (φ 0 (mon N (A ^^^ 2 ^ j)) * φ 1 (mon N (2 ^ j))) = if j ≠ n ∨ parity A = 1 then X (A ^^^ nmask n j) * X (nmask n j) else 0
      have := parity_pow (lt j k)
      --> this : parity (2 ^ j) = 1
      rw [if_pos (.inr b), show nmask n j = 2 ^ j by simp [nmask], X1 this, X0 (by rw [parity_xor, b, this])]; /-> ⊢ κ * (φ 0 (mon N (A ^^^ 2 ^ j)) * φ 1 (mon N (2 ^ j))) = φ 0 (mon N (A ^^^ 2 ^ j)) * (κ * φ 1 (mon N (2 ^ j))) -/ ring
  --> p : ℕ;  hp : p < 2;  k : ℕ;  hk : k < nq
  --> ⊢ (∑ v ∈ range nv, if vpar v = p then equation v k * X (rep v) else 0) = 0
  · obtain ⟨a, b, c⟩ := f_eq F p hp k hk
    --> a : qg p k < nm;  b : takes (qg p k) (qset p k 0) (qset p k 1) = 1
    --> c : ∀ s < 2, qb p k s < pw n ∧ inside (qc p k s) < pw ni
    have e := S.move p _ a _ _ b
    --> e : (φ p fun s => mon N (qset p k 1) s * W s) = φ p fun s => mon N (qset p k 0) s * W s
    simp only [qset, pw_eq] at e
    --> e : (φ p fun s => mon N (qb p k 1 + 2 ^ n * inside (qc p k 1)) s * W s) = φ p fun s => mon N (qb p k 0 + 2 ^ n * inside (qc p k 0)) s * W s
    rw [full_eq F S hp (c 1 one_lt_two).1 (c 1 one_lt_two).2, full_eq F S hp (c 0 two_pos).1 (c 0 two_pos).2] at e
    --> e : ∑ v ∈ range nv, full (qc p k 1) (qb p k 1) v * φ p (mon N (rep v)) = ∑ v ∈ range nv, full (qc p k 0) (qb p k 0) v * φ p (mon N (rep v))
    refine Eq.trans ?_ (mul_eq_zero_of_right (if k < needed p then κ ^ p else 0) (sub_eq_zero.2 e.symm))
    --> ⊢ … = (if k < needed p then κ ^ p else 0) * (∑ v ∈ range nv, full (qc p k 0) (qb p k 0) v * φ p (mon N (rep v)) - ∑ v ∈ range nv, full (qc p k 1) (qb p k 1) v * φ p (mon N (rep v)))
    rw [← sum_sub_distrib, mul_sum]
    --> ⊢ … = ∑ i ∈ range nv, (if k < needed p then κ ^ p else 0) * (full (qc p k 0) (qb p k 0) i * φ p (mon N (rep i)) - full (qc p k 1) (qb p k 1) i * φ p (mon N (rep i)))
    refine sum_congr rfl fun v _ => ?_
    --> v : ℕ;  x✝ : v ∈ range nv
    --> ⊢ (if vpar v = p then equation v k * X (rep v) else 0) = (if k < needed p then κ ^ p else 0) * (full (qc p k 0) (qb p k 0) v * φ p (mon N (rep v)) - full (qc p k 1) (qb p k 1) v * φ p (mon N (rep v)))
    by_cases u : vpar v = p
    --> u : vpar v = p
    · have : X (rep v) = κ ^ p * φ p (mon N (rep v)) := by
        interval_cases p
        --> hp : 0 < 2;  a : qg 0 k < nm;  b : takes (qg 0 k) (qset 0 k 0) (qset 0 k 1) = 1
        --> c : ∀ s < 2, qb 0 k s < pw n ∧ inside (qc 0 k s) < pw ni
        --> e : ∑ v ∈ range nv, full (qc 0 k 1) (qb 0 k 1) v * φ 0 (mon N (rep v)) = ∑ v ∈ range nv, full (qc 0 k 0) (qb 0 k 0) v * φ 0 (mon N (rep v))
        --> u : vpar v = 0  ⊢ X (rep v) = κ ^ 0 * φ 0 (mon N (rep v))
        · simpa using X0 u
        --> hp : 1 < 2;  a : qg 1 k < nm;  b : takes (qg 1 k) (qset 1 k 0) (qset 1 k 1) = 1
        --> c : ∀ s < 2, qb 1 k s < pw n ∧ inside (qc 1 k s) < pw ni
        --> e : ∑ v ∈ range nv, full (qc 1 k 1) (qb 1 k 1) v * φ 1 (mon N (rep v)) = ∑ v ∈ range nv, full (qc 1 k 0) (qb 1 k 0) v * φ 1 (mon N (rep v))
        --> u : vpar v = 1  ⊢ X (rep v) = κ ^ 1 * φ 1 (mon N (rep v))
        · simpa using X1 u
      simp only [equation, u, if_true, this]; /-> ⊢ (if k < needed p then full (qc p k 0) (qb p k 0) v - full (qc p k 1) (qb p k 1) v else 0) * (κ ^ p * φ p (mon N (rep v))) = … -/ split_ifs <;> ring
    --> u : ¬vpar v = p
    · have := parity_lt (rep v)
      --> this : parity (rep v) < 2
      simp [u, S.par p (rep v) (by unfold vpar at u; /-> u : ¬parity (rep v) = p  ⊢ parity (rep v) + p = 1 -/ omega)]

end Rows

/-! ## Part 5. The certificate refutes the finite system -/

section Certificate
variable {X : ℕ → ℝ}

lemma Sol.nonneg (S : Sol X) (A) : 0 ≤ X A := by
  simpa [S.one] using S.gin A 1 (fun _ => 1) (fun _ => 0) (by simp) (by simp)

lemma Sol.gks (S : Sol X) (A) {B} (hB : parity B = 0) : X (A ^^^ B) * X B ≤ X A := by
  have := S.gin A 2 (fun j => (-1) ^ j) (fun j => if j = 0 then 0 else B) (fun j => by split_ifs <;> simp [hB])
    fun s => by rcases mon_cases N B s with e | e <;> simp [sum_range_succ, e]
  --> this : 0 ≤ ∑ j ∈ range 2, (-1) ^ j * (X (A ^^^ if j = 0 then 0 else B) * X (if j = 0 then 0 else B))
  simpa [sum_range_succ, S.one] using this

lemma two_lt {i j} (a : i < n) (b : j < n) : two i j < 2 ^ n := by
  rw [two_eq]; /-> ⊢ 2 ^ i ^^^ 2 ^ j < 2 ^ n -/ exact Nat.xor_lt_two_pow (Nat.pow_lt_pow_right one_lt_two a) (Nat.pow_lt_pow_right one_lt_two b)
lemma rep_lt (F : Facts) {v} (k : v < nv) : rep v < 2 ^ n := ((f_rep F).2 v k).1
lemma vi_lt (F : Facts) {m} (k : m < 2 ^ n) : vi m < nv := (f_orbit F m k).1
lemma active_iff {v q j} : active v q j = 1 ↔ bit (rep v) j = 1 ∧ (j ≠ q ∨ parity (rep v) = 1) :=
  ⟨of_ite, fun k => if_pos k⟩

lemma Sol.le_cap (F : Facts) (S : Sol X) {v} (k : v < nv) : X (rep v) ≤ cap v := by
  unfold cap vpar; split_ifs with e
  --> e : parity (rep v) = 1  ⊢ X (rep v) ≤ ↑n
  · refine (S.newman _ (rep_lt F k) n (.inr ⟨rfl, e⟩)).trans (le_of_le_of_eq (sum_le_sum fun j m => ?_) S.total)
    --> j : ℕ;  m : j ∈ range n
    --> ⊢ (if bit (rep v) j = 1 ∧ (j ≠ n ∨ parity (rep v) = 1) then X (rep v ^^^ nmask n j) * X (nmask n j) else 0) ≤ X (2 ^ j)
    rw [show nmask n j = 2 ^ j by simp [nmask]]
    --> ⊢ (if bit (rep v) j = 1 ∧ (j ≠ n ∨ parity (rep v) = 1) then X (rep v ^^^ 2 ^ j) * X (2 ^ j) else 0) ≤ X (2 ^ j)
    split_ifs
    --> h✝ : bit (rep v) j = 1 ∧ (j ≠ n ∨ parity (rep v) = 1)  ⊢ X (rep v ^^^ 2 ^ j) * X (2 ^ j) ≤ X (2 ^ j)
    · exact mul_le_of_le_one_left (S.nonneg _) (S.le_one _ (by rw [parity_xor, e, parity_pow (mem_range.1 m)]))
    --> h✝ : ¬(bit (rep v) j = 1 ∧ (j ≠ n ∨ parity (rep v) = 1))  ⊢ 0 ≤ X (2 ^ j)
    · exact S.nonneg _
  --> e : ¬parity (rep v) = 1  ⊢ X (rep v) ≤ 1
  · exact S.le_one _ (by have := parity_lt (rep v); /-> this : parity (rep v) < 2  ⊢ parity (rep v) = 0 -/ omega)

def Holds (X : ℕ → ℝ) (g : ℕ) : Prop := direction g * X (rep (target g)) ≤ direction g * claim g
def InBox (X : ℕ → ℝ) (r : ℕ) : Prop := ∀ v < nv, lo r v ≤ X (rep v) ∧ X (rep v) ≤ hi r v

lemma Sol.inBox (F : Facts) (S : Sol X) (r) (old : ∀ g < nG, ns ≤ g → stage g < r → Holds X g) : InBox X r := by
  intro v
  --> v : ℕ  ⊢ v < nv → lo r v ≤ X (rep v) ∧ X (rep v) ≤ hi r v
  induction v using Nat.strong_induction_on with
  | _ v ih =>
  --> ih : ∀ m < v, m < nv → lo r m ≤ X (rep m) ∧ X (rep m) ≤ hi r m
  intro hv
  --> hv : v < nv
  have hr := rep_lt F hv
  --> hr : rep v < 2 ^ n
  have lo0 : ∀ u, 0 ≤ lo r u := fun u => by
    --> u : ℕ  ⊢ 0 ≤ lo r u
    induction u using Nat.strong_induction_on with
    | _ u ih =>
    --> ih : ∀ m < u, 0 ≤ lo r m
    rw [lo]; split_ifs with a b
    --> a : u = 0  ⊢ 0 ≤ 1
    exacts [zero_le_one, le_max_of_le_right (mul_nonneg (ih _ b.1) (ih _ b.2)), le_max_right _ _]
  rw [lo, hi]
  by_cases v0 : v = 0
  --> v0 : v = 0  ⊢ (long)
  · simp [v0, (f_rep F).1, S.one]
  --> v0 : ¬v = 0  ⊢ (long)
  rw [if_neg v0, if_neg v0]
  refine ⟨max_le ?_ ?_, le_min ?_ ?_⟩
  --> ⊢ given r v 0 0 ≤ X (rep v)
  · simp only [given]; split_ifs with k
    --> k : why r (slot v) 0 < nG ∧ ns ≤ why r (slot v) 0 ∧ stage (why r (slot v) 0) < r ∧ target (why r (slot v) 0) = v ∧ Numerics.upper (why r (slot v) 0) = 0
    --> ⊢ claim (why r (slot v) 0) ≤ X (rep v)
    · simpa [Holds, direction, k.2.2.2] using old _ k.1 k.2.1 k.2.2.1
    --> k : ¬(why r (slot v) 0 < nG ∧ ns ≤ why r (slot v) 0 ∧ stage (why r (slot v) 0) < r ∧ target (why r (slot v) 0) = v ∧ Numerics.upper (why r (slot v) 0) = 0)
    --> ⊢ 0 ≤ X (rep v)
    · exact S.nonneg _
  --> ⊢ (if vi (bxor (rep v) (pair v)) < v ∧ vi (pair v) < v then lo r (vi (bxor (rep v) (pair v))) * lo r (vi (pair v)) else 0) ≤ X (rep v)
  · have n0 : 0 < n := by have := f_half F; rw [n]; omega
    have a : pair v < 2 ^ n := two_lt (Nat.mod_lt _ n0) (Nat.mod_lt _ n0)
    have b : parity (pair v) = 0 := parity_two (Nat.mod_lt _ n0) (Nat.mod_lt _ n0)
    split_ifs with k
    --> k : vi (bxor (rep v) (pair v)) < v ∧ vi (pair v) < v
    --> ⊢ lo r (vi (bxor (rep v) (pair v))) * lo r (vi (pair v)) ≤ X (rep v)
    · refine (mul_le_mul (ih _ k.1 (k.1.trans hv)).1 (ih _ k.2 (k.2.trans hv)).1 (lo0 _) (S.nonneg _)).trans ?_
      --> ⊢ X (rep (vi (bxor (rep v) (pair v)))) * X (rep (vi (pair v))) ≤ X (rep v)
      rw [bxor_eq, S.orbit _ a, S.orbit _ (Nat.xor_lt_two_pow hr a)]; /-> ⊢ X (rep v ^^^ pair v) * X (pair v) ≤ X (rep v) -/ exact S.gks _ b
    --> k : ¬(vi (bxor (rep v) (pair v)) < v ∧ vi (pair v) < v)  ⊢ 0 ≤ X (rep v)
    · exact S.nonneg _
  --> ⊢ X (rep v) ≤ given r v 1 (cap v)
  · simp only [given]; split_ifs with k
    --> k : why r (slot v) 1 < nG ∧ ns ≤ why r (slot v) 1 ∧ stage (why r (slot v) 1) < r ∧ target (why r (slot v) 1) = v ∧ Numerics.upper (why r (slot v) 1) = 1
    --> ⊢ X (rep v) ≤ claim (why r (slot v) 1)
    · simpa [Holds, direction, k.2.2.2] using old _ k.1 k.2.1 k.2.2.1
    --> k : ¬(why r (slot v) 1 < nG ∧ ns ≤ why r (slot v) 1 ∧ stage (why r (slot v) 1) < r ∧ target (why r (slot v) 1) = v ∧ Numerics.upper (why r (slot v) 1) = 1)
    --> ⊢ X (rep v) ≤ cap v
    · exact S.le_cap F hv
  --> ⊢ X (rep v) ≤ ∑ i ∈ range (n / 6 + 1), ∑ j ∈ range 6, if j + 6 * i < n ∧ active v (pivot v) (j + 6 * i) = 1 then if na v (j + 6 * i) < v ∧ vi (nmask (pivot v) (j + 6 * i)) < v then hi r (na v (j + 6 * i)) * hi r (vi (nmask (pivot v) (j + 6 * i))) else cap (na v (j + 6 * i)) * cap (vi (nmask (pivot v) (j + 6 * i))) else 0
  · have p := ((f_rep F).2 v hv).2.resolve_left v0
    --> p : pivot v < n ∧ bit (rep v) (pivot v) = 1
    have blocks : ∀ f : ℕ → ℝ, ∑ j ∈ range n, f j =
        ∑ i ∈ range (n / 6 + 1), ∑ j ∈ range 6, if j + 6 * i < n then f (j + 6 * i) else 0 := fun f => by
      --> f : ℕ → ℝ
      --> ⊢ ∑ j ∈ range n, f j = ∑ i ∈ range (n / 6 + 1), ∑ j ∈ range 6, if j + 6 * i < n then f (j + 6 * i) else 0
      rw [← sum_split 6 _ fun j => if j < n then f j else 0, ← sum_filter]
      --> ⊢ ∑ j ∈ range n, f j = ∑ a ∈ range (6 * (n / 6 + 1)) with a < n, f a
      exact sum_congr (by ext j; simp only [mem_filter, mem_range]; omega) fun _ _ => rfl
    refine ((S.newman _ hr _ (.inl p)).trans_eq (blocks _)).trans (sum_le_sum fun i _ => sum_le_sum fun j₀ _ => ?_)
    --> i : ℕ;  x✝¹ : i ∈ range (n / 6 + 1);  j₀ : ℕ;  x✝ : j₀ ∈ range 6  ⊢ (long)
    generalize j₀ + 6 * i = j
    --> j : ℕ
    --> ⊢ (if j < n then if bit (rep v) j = 1 ∧ (j ≠ pivot v ∨ parity (rep v) = 1) then X (rep v ^^^ nmask (pivot v) j) * X (nmask (pivot v) j) else 0 else 0) ≤ if j < n ∧ active v (pivot v) j = 1 then if na v j < v ∧ vi (nmask (pivot v) j) < v then hi r (na v j) * hi r (vi (nmask (pivot v) j)) else cap (na v j) * cap (vi (nmask (pivot v) j)) else 0
    by_cases m : j < n
    swap; /-> m : ¬j < n -/ · simp [m]
    --> m : j < n
    simp only [m, true_and, if_true]
    --> ⊢ (if … then … else 0) ≤ if active v (pivot v) j = 1 then … else 0
    have a := nmask_lt p.1.le m
    --> a : nmask (pivot v) j < 2 ^ n
    have b := Nat.xor_lt_two_pow hr a
    --> b : rep v ^^^ nmask (pivot v) j < 2 ^ n
    simp only [active_iff, na, bxor_eq]
    --> ⊢ … ≤ if bit (rep v) j = 1 ∧ (j ≠ pivot v ∨ parity (rep v) = 1) then if vi (rep v ^^^ nmask (pivot v) j) < v ∧ vi (nmask (pivot v) j) < v then hi r (vi (rep v ^^^ nmask (pivot v) j)) * hi r (vi (nmask (pivot v) j)) else cap (vi (rep v ^^^ nmask (pivot v) j)) * cap (vi (nmask (pivot v) j)) else 0
    rw [← S.orbit _ a, ← S.orbit _ b]
    --> ⊢ (if … then X (rep (vi (rep v ^^^ nmask (pivot v) j))) * X (rep (vi (nmask (pivot v) j))) else 0) ≤ …
    have le : ∀ {x y : ℕ} {u w : ℝ}, X x ≤ u → X y ≤ w → X x * X y ≤ u * w := fun c d =>
      mul_le_mul c d (S.nonneg _) ((S.nonneg _).trans c)
    split_ifs with _ k
    --> _ : bit (rep v) j = 1 ∧ (j ≠ pivot v ∨ parity (rep v) = 1)
    --> k : vi (rep v ^^^ nmask (pivot v) j) < v ∧ vi (nmask (pivot v) j) < v
    --> ⊢ X (rep (vi (rep v ^^^ nmask (pivot v) j))) * X (rep (vi (nmask (pivot v) j))) ≤ hi r (vi (rep v ^^^ nmask (pivot v) j)) * hi r (vi (nmask (pivot v) j))
    exacts [le (ih _ k.1 (k.1.trans hv)).2 (ih _ k.2 (k.2.trans hv)).2,
      le (S.le_cap F (vi_lt F b)) (S.le_cap F (vi_lt F a)), le_rfl]

lemma gmask_succ (r k j) : gmask r (k + 1) j =
    if j < 2 ^ k then gmask r k j else gmask r k (j - 2 ^ k) ^^^ two (site r 0) (site r (k + 1)) := by
  rw [gmask]; /-> ⊢ (if k + 1 = 0 then 0 else if j < pw (k + 1 - 1) then gmask r (k + 1 - 1) j else bxor (gmask r (k + 1 - 1) (j - pw (k + 1 - 1))) (two (site r 0) (site r (k + 1)))) = … -/ simp
lemma gsign_succ (r k j) : gsign r (k + 1) j =
    if j < 2 ^ k then gsign r k j else gsign r k (j - 2 ^ k) + bit (signs r) k := by
  rw [gsign]; /-> ⊢ (if k + 1 = 0 then 0 else if j < pw (k + 1 - 1) then gsign r (k + 1 - 1) j else gsign r (k + 1 - 1) (j - pw (k + 1 - 1)) + bit (signs r) (k + 1 - 1)) = … -/ simp

lemma gmask_ok (r k) (hs : ∀ i < k + 1, site r i < n) (j) : gmask r k j < 2 ^ n ∧ parity (gmask r k j) = 0 := by
  induction k generalizing j with
  --> hs : ∀ i < 0 + 1, site r i < n  ⊢ gmask r 0 j < 2 ^ n ∧ parity (gmask r 0 j) = 0
  | zero => rw [gmask]; /-> ⊢ (if 0 = 0 then 0 else if j < pw (0 - 1) then gmask r (0 - 1) j else bxor (gmask r (0 - 1) (j - pw (0 - 1))) (two (site r 0) (site r 0))) < 2 ^ n ∧ parity (if 0 = 0 then 0 else if j < pw (0 - 1) then gmask r (0 - 1) j else bxor (gmask r (0 - 1) (j - pw (0 - 1))) (two (site r 0) (site r 0))) = 0 -/ simp
  | succ k ih =>
    --> ih : (∀ i < k + 1, site r i < n) → ∀ (j : ℕ), gmask r k j < 2 ^ n ∧ parity (gmask r k j) = 0
    --> hs : ∀ i < k + 1 + 1, site r i < n  ⊢ gmask r (k + 1) j < 2 ^ n ∧ parity (gmask r (k + 1) j) = 0
    have ih := ih fun i a => hs i (by omega)
    --> ih : ∀ (j : ℕ), gmask r k j < 2 ^ n ∧ parity (gmask r k j) = 0
    have a := hs 0 (by omega); have b := hs (k + 1) (by omega)
    --> a : site r 0 < n;  b : site r (k + 1) < n
    rw [gmask_succ]; split_ifs
    --> h✝ : j < 2 ^ k  ⊢ gmask r k j < 2 ^ n ∧ parity (gmask r k j) = 0
    · exact ih j
    --> h✝ : ¬j < 2 ^ k
    --> ⊢ gmask r k (j - 2 ^ k) ^^^ two (site r 0) (site r (k + 1)) < 2 ^ n ∧ parity (gmask r k (j - 2 ^ k) ^^^ two (site r 0) (site r (k + 1))) = 0
    · exact ⟨Nat.xor_lt_two_pow (ih _).1 (two_lt a b), by rw [parity_xor, (ih _).2, parity_two a b]⟩

lemma gmask_pos (r k s) : 0 ≤ ∑ j ∈ range (2 ^ k), (-1) ^ gsign r k j * mon N (gmask r k j) s := by
  induction k with
  --> ⊢ 0 ≤ ∑ j ∈ range (2 ^ 0), (-1) ^ gsign r 0 j * mon N (gmask r 0 j) s
  | zero => unfold gsign gmask; /-> ⊢ 0 ≤ ∑ x ∈ range (2 ^ 0), ((-1) ^ if 0 = 0 then 0 else if x < pw (0 - 1) then gsign r (0 - 1) x else gsign r (0 - 1) (x - pw (0 - 1)) + bit (signs r) (0 - 1)) * mon N (if 0 = 0 then 0 else if x < pw (0 - 1) then gmask r (0 - 1) x else bxor (gmask r (0 - 1) (x - pw (0 - 1))) (two (site r 0) (site r 0))) s -/ simp
  | succ k ih =>
    --> ih : 0 ≤ ∑ j ∈ range (2 ^ k), (-1) ^ gsign r k j * mon N (gmask r k j) s
    --> ⊢ 0 ≤ ∑ j ∈ range (2 ^ (k + 1)), (-1) ^ gsign r (k + 1) j * mon N (gmask r (k + 1) j) s
    have : 0 ≤ 1 + (-1) ^ bit (signs r) k * mon N (two (site r 0) (site r (k + 1))) s := by
      have := neg_abs_le ((-1) ^ bit (signs r) k * mon N (two (site r 0) (site r (k + 1))) s)
      --> this : -|(-1) ^ bit (signs r) k * mon N (two (site r 0) (site r (k + 1))) s| ≤ (-1) ^ bit (signs r) k * mon N (two (site r 0) (site r (k + 1))) s
      simp at this; /-> this : -1 ≤ (-1) ^ bit (signs r) k * mon N (two (site r 0) (site r (k + 1))) s -/ linarith
    refine (mul_nonneg ih this).trans_eq ?_
    --> ⊢ (∑ j ∈ range (2 ^ k), (-1) ^ gsign r k j * mon N (gmask r k j) s) * (1 + (-1) ^ bit (signs r) k * mon N (two (site r 0) (site r (k + 1))) s) = …
    rw [pow_succ, mul_two, sum_range_add, mul_add, mul_one, sum_mul]
    --> ⊢ ∑ j ∈ range (2 ^ k), … + ∑ i ∈ range (2 ^ k), (-1) ^ gsign r k i * mon N (gmask r k i) s * ((-1) ^ bit (signs r) k * …) = ∑ x ∈ range (2 ^ k), (-1) ^ gsign r (k + 1) x * mon N (gmask r (k + 1) x) s + ∑ x ∈ range (2 ^ k), (-1) ^ gsign r (k + 1) (2 ^ k + x) * mon N (gmask r (k + 1) (2 ^ k + x)) s
    congr 1 <;> refine sum_congr rfl fun j m => ?_
    --> j : ℕ;  m : j ∈ range (2 ^ k)
    --> ⊢ (-1) ^ gsign r k j * mon N (gmask r k j) s = (-1) ^ gsign r (k + 1) j * mon N (gmask r (k + 1) j) s
    · simp [gmask_succ, gsign_succ, mem_range.1 m]
    --> j : ℕ;  m : j ∈ range (2 ^ k)
    --> ⊢ … * … = (-1) ^ gsign r (k + 1) (2 ^ k + j) * mon N (gmask r (k + 1) (2 ^ k + j)) s
    · simp [gmask_succ, gsign_succ, mon_xor]; /-> ⊢ … = (-1) ^ (gsign r k j + bit (signs r) k) * (mon N (gmask r k j) s * mon N (two (site r 0) (site r (k + 1))) s) -/ ring

/-- Each row is a valid inequality. -/
lemma Sol.row (F : Facts) (S : Sol X) {g r} (ok : goodrow g r = 1) :
    0 ≤ ∑ j ∈ range (len r), coef r j * (X (rep (fa r j)) * X (rep (fb r j))) := by
  obtain ⟨a, -, b⟩ := of_ite ok
  --> a : src r < nv
  --> b : if depth r = 0 then site r 0 < n ∧ bit (rep (src r)) (site r 0) = 1 ∨ site r 0 = n ∧ vpar (src r) = 1 else ∀ i < depth r + 1, site r i < n
  have hr := rep_lt F a
  --> hr : rep (src r) < 2 ^ n
  have m0 : 0 ≤ mult r := (Real.exp_pos _).le
  have e : ∀ j, mask r j < 2 ^ n → X (rep (fa r j)) * X (rep (fb r j)) = X (rep (src r) ^^^ mask r j) * X (mask r j) :=
    fun j k => by rw [fa, fb, bxor_eq, S.orbit _ k, S.orbit _ (Nat.xor_lt_two_pow hr k)]
  by_cases d : depth r = 0
  --> d : depth r = 0
  · rw [if_pos d] at b
    --> b : site r 0 < n ∧ bit (rep (src r)) (site r 0) = 1 ∨ site r 0 = n ∧ vpar (src r) = 1
    refine (mul_nonneg m0 (sub_nonneg.2 (S.newman _ hr _ b))).trans_eq ?_
    --> ⊢ mult r * ((∑ j ∈ range n, if bit (rep (src r)) j = 1 ∧ (j ≠ site r 0 ∨ parity (rep (src r)) = 1) then X (rep (src r) ^^^ nmask (site r 0) j) * X (nmask (site r 0) j) else 0) - X (rep (src r))) = …
    rw [len, if_pos d, sum_range_succ, mul_sub, mul_sum, sub_eq_add_neg]; congr 1
    --> ⊢ (∑ i ∈ range n, mult r * if bit (rep (src r)) i = 1 ∧ (i ≠ site r 0 ∨ parity (rep (src r)) = 1) then X (rep (src r) ^^^ nmask (site r 0) i) * X (nmask (site r 0) i) else 0) = ∑ x ∈ range n, coef r x * (X (rep (fa r x)) * X (rep (fb r x)))
    · refine sum_congr rfl fun j m => ?_
      --> j : ℕ;  m : j ∈ range n
      --> ⊢ (mult r * if bit (rep (src r)) j = 1 ∧ (j ≠ site r 0 ∨ parity (rep (src r)) = 1) then X (rep (src r) ^^^ nmask (site r 0) j) * X (nmask (site r 0) j) else 0) = coef r j * (X (rep (fa r j)) * X (rep (fb r j)))
      rw [mem_range] at m
      --> m : j < n
      have k : mask r j = nmask (site r 0) j := by simp [mask, d, m]
      rw [e j (k ▸ nmask_lt (by omega) m), k]
      --> ⊢ … = coef r j * (X (rep (src r) ^^^ nmask (site r 0) j) * X (nmask (site r 0) j))
      simp only [← active_iff]
      --> ⊢ (mult r * if active (src r) (site r 0) j = 1 then … else 0) = …
      by_cases c : active (src r) (site r 0) j = 1 <;> simp [coef, sgn, d, m, c]
    --> ⊢ -(mult r * X (rep (src r))) = coef r n * (X (rep (fa r n)) * X (rep (fb r n)))
    · rw [e n (by simp [mask, d])]; /-> ⊢ -(mult r * X (rep (src r))) = coef r n * (X (rep (src r) ^^^ mask r n) * X (mask r n)) -/ simp [coef, sgn, mask, d, S.one]
  --> d : ¬depth r = 0
  · rw [if_neg d] at b
    --> b : ∀ i < depth r + 1, site r i < n
    refine (mul_nonneg m0 (S.gin (rep (src r)) _ _ _ (fun j => (gmask_ok r _ b j).2) (gmask_pos r (depth r)))).trans_eq ?_
    --> ⊢ mult r * ∑ j ∈ range (2 ^ depth r), (-1) ^ gsign r (depth r) j * (X (rep (src r) ^^^ gmask r (depth r) j) * X (gmask r (depth r) j)) = …
    rw [len, if_neg d, mul_sum]
    --> ⊢ ∑ i ∈ range (2 ^ depth r), mult r * ((-1) ^ gsign r (depth r) i * (X (rep (src r) ^^^ gmask r (depth r) i) * X (gmask r (depth r) i))) = ∑ j ∈ range (pw (depth r)), …
    refine sum_congr rfl fun j _ => ?_
    --> j : ℕ;  x✝ : j ∈ range (pw (depth r))
    --> ⊢ mult r * ((-1) ^ gsign r (depth r) j * (X (rep (src r) ^^^ gmask r (depth r) j) * X (gmask r (depth r) j))) = …
    have k : mask r j = gmask r (depth r) j := if_neg d
    rw [e j (k ▸ (gmask_ok r _ b j).1), k, neg_one_pow_eq_pow_mod_two]
    --> ⊢ mult r * ((-1) ^ (gsign r (depth r) j % 2) * …) = coef r j * (X (rep (src r) ^^^ gmask r (depth r) j) * X (gmask r (depth r) j))
    rcases Nat.mod_two_eq_zero_or_one (gsign r (depth r) j) with c | c <;> simp [coef, sgn, d, c]

/-- McCormick's relaxation of a row, within a box. -/
lemma Sol.linear (F : Facts) (S : Sol X) {g r t} (ok : goodrow g r = 1) (B : InBox X t) :
    offcut t r ≤ ∑ e ∈ range (len r + len r), Numerics.slope t r e * X (rep (unknown r e)) := by
  have u : ∀ e < len r + len r, unknown r e < nv := fun e k => (of_ite ((of_ite ok).2.1 e k)).1
  rw [← sub_nonneg, sum_range_add, offcut, ← sum_add_distrib, ← sum_sub_distrib]
  --> ⊢ 0 ≤ ∑ x ∈ range (len r), (Numerics.slope t r x * X (rep (unknown r x)) + Numerics.slope t r (len r + x) * X (rep (unknown r (len r + x))) - coef r x * ca t r x * cb t r x)
  refine (S.row F ok).trans (sum_le_sum fun j m => ?_)
  --> j : ℕ;  m : j ∈ range (len r)
  --> ⊢ coef r j * (X (rep (fa r j)) * X (rep (fb r j))) ≤ Numerics.slope t r j * X (rep (unknown r j)) + Numerics.slope t r (len r + j) * X (rep (unknown r (len r + j))) - coef r j * ca t r j * cb t r j
  rw [mem_range] at m
  --> m : j < len r
  obtain ⟨a1, a2⟩ := B _ (u j (by omega))
  --> a1 : lo t (unknown r j) ≤ X (rep (unknown r j));  a2 : X (rep (unknown r j)) ≤ hi t (unknown r j)
  obtain ⟨b1, b2⟩ := B _ (u (len r + j) (by omega))
  --> b1 : lo t (unknown r (len r + j)) ≤ X (rep (unknown r (len r + j)))
  --> b2 : X (rep (unknown r (len r + j))) ≤ hi t (unknown r (len r + j))
  have m0 : 0 ≤ mult r := (Real.exp_pos _).le
  have nl : ¬len r + j < len r := by omega
  simp only [Numerics.slope, unknown, m, nl, if_true, if_false, Nat.add_sub_cancel_left] at a1 a2 b1 b2 ⊢
  --> a1 : lo t (fa r j) ≤ X (rep (fa r j));  a2 : X (rep (fa r j)) ≤ hi t (fa r j)
  --> b1 : lo t (fb r j) ≤ X (rep (fb r j));  b2 : X (rep (fb r j)) ≤ hi t (fb r j)
  --> ⊢ … ≤ coef r j * cb t r j * X (rep (fa r j)) + coef r j * ca t r j * X (rep (fb r j)) - coef r j * ca t r j * cb t r j
  suffices coef r j * ((X (rep (fa r j)) - ca t r j) * (X (rep (fb r j)) - cb t r j)) ≤ 0 by linarith
  rw [← sub_nonneg] at a1 a2 b1 b2
  --> a1 : 0 ≤ X (rep (fa r j)) - lo t (fa r j);  a2 : 0 ≤ hi t (fa r j) - X (rep (fa r j))
  --> b1 : 0 ≤ X (rep (fb r j)) - lo t (fb r j);  b2 : 0 ≤ hi t (fb r j) - X (rep (fb r j))
  have c : bit (corners r) j = 0 ∨ bit (corners r) j = 1 := Nat.mod_two_eq_zero_or_one _
  simp only [coef]; split_ifs with s0 s1
  --> s0 : sgn r j = 0  ⊢ mult r * ((X (rep (fa r j)) - ca t r j) * (X (rep (fb r j)) - cb t r j)) ≤ 0
  · refine mul_nonpos_of_nonneg_of_nonpos m0 ?_
    --> ⊢ (X (rep (fa r j)) - ca t r j) * (X (rep (fb r j)) - cb t r j) ≤ 0
    rcases c with c | c <;> simp [ca, cb, c, s0] <;> nlinarith [mul_nonneg a1 b2, mul_nonneg a2 b1]
  --> s0 : ¬sgn r j = 0;  s1 : sgn r j = 1
  --> ⊢ -mult r * ((X (rep (fa r j)) - ca t r j) * (X (rep (fb r j)) - cb t r j)) ≤ 0
  · refine mul_nonpos_of_nonpos_of_nonneg (neg_nonpos.2 m0) ?_
    --> ⊢ 0 ≤ (X (rep (fa r j)) - ca t r j) * (X (rep (fb r j)) - cb t r j)
    rcases c with c | c <;> simp [ca, cb, c, s1] <;> nlinarith [mul_nonneg a1 b1, mul_nonneg a2 b2]
  --> s0 : ¬sgn r j = 0;  s1 : ¬sgn r j = 1
  --> ⊢ 0 * ((X (rep (fa r j)) - ca t r j) * (X (rep (fb r j)) - cb t r j)) ≤ 0
  · simp

lemma gather_sum (F : Facts) {g} (hg : g < nG) (x : ℕ → ℝ) : ∑ v ∈ range nv, gather g v * x v =
    ∑ k ∈ range (Numerics.first (g + 1) - Numerics.first g),
      ∑ e ∈ range (len (Numerics.first g + k) + len (Numerics.first g + k)),
      Numerics.slope (stage g) (Numerics.first g + k) e * x (unknown (Numerics.first g + k) e) := by
  rw [← sum_Ico_eq_sum_range fun r => ∑ e ∈ range (len r + len r), Numerics.slope (stage g) r e * x (unknown r e),
    sum_sigma', gather_eq _ (fun i : Σ _ : ℕ, ℕ => unknown i.1 i.2) (fun i => seek (unknown i.1 i.2) i.1 i.2)
      (fun _ i => ⟨erow i, epos i⟩) (fun v => seek v (Numerics.first g) 0) (fun v => seek v (Numerics.first (g + 1)) 0) nv]
  · refine sum_congr rfl fun v _ => congrArg (· * _) (sum_congr rfl fun j _ => if_congr ?_ rfl rfl)
    --> v : ℕ;  x✝¹ : v ∈ range nv;  j : ℕ;  x✝ : j ∈ range (seek v (first (g + 1)) 0 - seek v (first g) 0)
    --> ⊢ (long)
    simp only [mem_sigma, mem_Ico, mem_range]
    constructor
    · rintro ⟨a, b, c, d, e⟩; /-> a : first g ≤ erow (seek v (first g) 0 + j);  b : erow (seek v (first g) 0 + j) < first (g + 1);  c : epos (seek v (first g) 0 + j) < len (erow (seek v (first g) 0 + j)) + len (erow (seek v (first g) 0 + j));  d : unknown (erow (seek v (first g) 0 + j)) (epos (seek v (first g) 0 + j)) = v;  e : seek v (erow (seek v (first g) 0 + j)) (epos (seek v (first g) 0 + j)) = seek v (first g) 0 + j  ⊢ (long) -/ exact ⟨⟨⟨a, b⟩, c⟩, d, by rwa [d]⟩
    · rintro ⟨⟨⟨a, b⟩, c⟩, d, e⟩; exact ⟨a, b, c, d, by rwa [d] at e⟩
  --> ⊢ ∀ i ∈ (Ico (first g) (first (g + 1))).sigma fun k => range (len k + len k), unknown i.fst i.snd < nv ∧ seek (unknown i.fst i.snd) (first g) 0 ≤ seek (unknown i.fst i.snd) i.fst i.snd ∧ seek (unknown i.fst i.snd) i.fst i.snd < seek (unknown i.fst i.snd) (first (g + 1)) 0 ∧ ⟨erow (seek (unknown i.fst i.snd) i.fst i.snd), epos (seek (unknown i.fst i.snd) i.fst i.snd)⟩ = i
  · rintro ⟨r, e⟩ m
    --> r e : ℕ;  m : ⟨r, e⟩ ∈ (Ico (first g) (first (g + 1))).sigma fun k => range (len k + len k)
    --> ⊢ unknown ⟨r, e⟩.fst ⟨r, e⟩.snd < nv ∧ seek (unknown ⟨r, e⟩.fst ⟨r, e⟩.snd) (first g) 0 ≤ seek (unknown ⟨r, e⟩.fst ⟨r, e⟩.snd) ⟨r, e⟩.fst ⟨r, e⟩.snd ∧ seek (unknown ⟨r, e⟩.fst ⟨r, e⟩.snd) ⟨r, e⟩.fst ⟨r, e⟩.snd < seek (unknown ⟨r, e⟩.fst ⟨r, e⟩.snd) (first (g + 1)) 0 ∧ ⟨erow (seek (unknown ⟨r, e⟩.fst ⟨r, e⟩.snd) ⟨r, e⟩.fst ⟨r, e⟩.snd), epos (seek (unknown ⟨r, e⟩.fst ⟨r, e⟩.snd) ⟨r, e⟩.fst ⟨r, e⟩.snd)⟩ = ⟨r, e⟩
    simp only [mem_sigma, mem_Ico, mem_range] at m
    --> m : (first g ≤ r ∧ r < first (g + 1)) ∧ e < len r + len r
    obtain ⟨k, rfl⟩ := Nat.exists_eq_add_of_le m.1.1
    --> k : ℕ
    --> m : (first g ≤ first g + k ∧ first g + k < first (g + 1)) ∧ e < len (first g + k) + len (first g + k)
    --> ⊢ (long)
    obtain ⟨a, b, c, d, f⟩ := of_ite ((of_ite (f_row F g hg k (by omega))).2.1 e m.2)
    --> a : unknown (first g + k) e < nv
    --> b : seek (unknown (first g + k) e) (first g) 0 ≤ seek (unknown (first g + k) e) (first g + k) e
    --> c : seek (unknown (first g + k) e) (first g + k) e < seek (unknown (first g + k) e) (first (g + 1)) 0
    --> d : erow (seek (unknown (first g + k) e) (first g + k) e) = first g + k
    --> f : epos (seek (unknown (first g + k) e) (first g + k) e) = e  ⊢ (long)
    exact ⟨a, b, c, by simp only [d, f]⟩

lemma Sol.own_nonneg (F : Facts) (S : Sol X) {g} (hg : g < nG) (B : InBox X (stage g)) :
    0 ≤ ∑ v ∈ range nv, own g v * X (rep v) := by
  have lt : ∀ i ∈ range n, 2 ^ i < 2 ^ n := fun i k => Nat.pow_lt_pow_right one_lt_two (mem_range.1 k)
  have a := sum_le_sum fun k (m : k ∈ range _) => S.linear F (f_row F g hg k (mem_range.1 m)) B
  --> a : ∑ i ∈ range (first (g + 1) - first g), offcut (stage g) (first g + i) ≤ ∑ i ∈ range (first (g + 1) - first g), ∑ e ∈ range (len (first g + i) + len (first g + i)), Numerics.slope (stage g) (first g + i) e * X (rep (unknown (first g + i) e))
  rw [← gather_sum F hg fun v => X (rep v)] at a
  --> a : ∑ i ∈ range (first (g + 1) - first g), offcut (stage g) (first g + i) ≤ ∑ v ∈ range nv, gather g v * X (rep v)
  have b : ∑ v ∈ range nv, nu g * (singles v : ℝ) * X (rep v) = nu g * n := by
    simp only [mul_assoc, ← mul_sum, singles, Nat.cast_sum, sum_mul]
    --> ⊢ nu g * ∑ i ∈ range nv, ∑ i_1 ∈ range n, ↑(if vi (pw i_1) = i then 1 else 0) * X (rep i) = nu g * ↑n
    rw [sum_comm, ← S.total]; congr 1
    --> ⊢ ∑ y ∈ range n, ∑ x ∈ range nv, ↑(if vi (pw y) = x then 1 else 0) * X (rep x) = ∑ i ∈ range n, X (2 ^ i)
    exact sum_congr rfl fun i k => by
      --> i : ℕ;  k : i ∈ range n  ⊢ ∑ x ∈ range nv, ↑(if vi (pw i) = x then 1 else 0) * X (rep x) = X (2 ^ i)
      rw [sum_eq_single_of_mem (vi (pw i)) (mem_range.2 (vi_lt F (lt i k))) fun v _ e => by rw [if_neg e.symm]; /-> v : ℕ;  x✝ : v ∈ range nv;  e : v ≠ vi (pw i)  ⊢ ↑0 * X (rep v) = 0 -/ simp,
        if_pos rfl]
      --> ⊢ ↑1 * X (rep (vi (pw i))) = X (2 ^ i)
      simp [S.orbit _ (lt i k)]
  have c : ∑ v ∈ range nv, (if v = 0 then Numerics.constant g else 0) * X (rep v) = Numerics.constant g := by
    have : 0 < nv := Nat.zero_lt_of_lt (vi_lt F (m := 0) (by positivity))
    simp [this, (f_rep F).1, S.one]
  have d : ∑ v ∈ range nv, (∑ k ∈ range (min (used g (vpar v)) nq), lam g (vpar v) k * equation v k) * X (rep v) = 0 := by
    refine Eq.trans ?_ (sum_eq_zero (s := range 2) fun p hp => sum_eq_zero (s := range (min (used g p) nq)) fun k m =>
      mul_eq_zero_of_right (lam g p k) (S.eqn p (mem_range.1 hp) k (lt_min_iff.1 (mem_range.1 m)).2))
    --> ⊢ … = ∑ x ∈ range 2, ∑ x_1 ∈ range (min (used g x) nq), lam g x x_1 * ∑ v ∈ range nv, if vpar v = x then equation v x_1 * X (rep v) else 0
    simp only [mul_sum, sum_comm (t := range nv)]
    --> ⊢ … = ∑ y ∈ range nv, ∑ x ∈ range 2, ∑ x_1 ∈ range (min (used g x) nq), lam g x x_1 * if vpar y = x then equation y x_1 * X (rep y) else 0
    refine sum_congr rfl fun v _ => ?_
    --> v : ℕ;  x✝ : v ∈ range nv
    --> ⊢ … = ∑ x ∈ range 2, ∑ x_1 ∈ range (min (used g x) nq), lam g x x_1 * if vpar v = x then equation v x_1 * X (rep v) else 0
    have : vpar v < 2 := parity_lt _
    rw [sum_eq_single_of_mem (vpar v) (mem_range.2 this) fun p _ k => by simp [k.symm]]
    --> ⊢ … = ∑ x ∈ range (min (used g (vpar v)) nq), lam g (vpar v) x * if vpar v = vpar v then equation v x * X (rep v) else 0
    simp [sum_mul, mul_assoc]
  simp only [own, add_mul, sub_mul, sum_add_distrib, sum_sub_distrib, b, c, d]
  --> ⊢ 0 ≤ ∑ x ∈ range nv, gather g x * X (rep x) + nu g * ↑n - constant g + 0
  rw [Numerics.constant]; /-> ⊢ 0 ≤ … - (∑ k ∈ range (first (g + 1) - first g), offcut (stage g) (first g + k) + nu g * ↑n) + 0 -/ linarith

theorem no_sol (F : Facts) (S : Sol X) : False := by
  have all : ∀ r, ∀ g < nG, ns ≤ g → stage g < r → Holds X g := by
    intro r
    --> r : ℕ  ⊢ ∀ g < nG, ns ≤ g → stage g < r → Holds X g
    induction r with
    --> ⊢ ∀ g < nG, ns ≤ g → stage g < 0 → Holds X g
    | zero => simp
    | succ r ih =>
      --> ih : ∀ g < nG, ns ≤ g → stage g < r → Holds X g  ⊢ ∀ g < nG, ns ≤ g → stage g < r + 1 → Holds X g
      intro g hg hs hr
      --> g : ℕ;  hg : g < nG;  hs : ns ≤ g;  hr : stage g < r + 1
      have B := S.inBox F (stage g) fun g' a b c => ih g' a b (by omega)
      --> B : InBox X (stage g)
      obtain ⟨a, b, c⟩ := (f_claim F g hg).resolve_left (by omega)
      --> a : target g < nv;  b : ∀ k < nref g, 0 ≤ alpha g k ∧ ref g k < nG ∧ stage (ref g k) = stage g
      --> c : ∑ v ∈ range nv, most g v ≤ direction g * claim g
      refine le_trans ?_ c
      --> ⊢ direction g * X (rep (target g)) ≤ ∑ v ∈ range nv, most g v
      have d := S.own_nonneg F hg B
      --> d : 0 ≤ ∑ v ∈ range nv, own g v * X (rep v)
      have e : 0 ≤ ∑ v ∈ range nv, (∑ k ∈ range (nref g), alpha g k * shared (ref g k) v) * X (rep v) := by
        simp only [sum_mul, mul_assoc]; rw [sum_comm]
        --> ⊢ 0 ≤ ∑ y ∈ range (nref g), ∑ x ∈ range nv, alpha g y * (shared (ref g y) x * X (rep x))
        refine sum_nonneg fun k m => ?_
        --> k : ℕ;  m : k ∈ range (nref g)  ⊢ 0 ≤ ∑ x ∈ range nv, alpha g k * (shared (ref g k) x * X (rep x))
        obtain ⟨b1, b2, b3⟩ := b k (mem_range.1 m)
        --> b1 : 0 ≤ alpha g k;  b2 : ref g k < nG;  b3 : stage (ref g k) = stage g
        rw [← mul_sum]; /-> ⊢ 0 ≤ alpha g k * ∑ i ∈ range nv, shared (ref g k) i * X (rep i) -/ exact mul_nonneg b1 (S.own_nonneg F b2 (b3 ▸ B))
      have f : ∀ v ∈ range nv, (own g v + ∑ k ∈ range (nref g), alpha g k * shared (ref g k) v +
          if v = target g then direction g else 0) * X (rep v) ≤ most g v := fun v m => by
        --> v : ℕ;  m : v ∈ range nv
        --> ⊢ (own g v + ∑ k ∈ range (nref g), alpha g k * shared (ref g k) v + if v = target g then direction g else 0) * X (rep v) ≤ most g v
        obtain ⟨l, u⟩ := B v (mem_range.1 m)
        --> l : lo (stage g) v ≤ X (rep v);  u : X (rep v) ≤ hi (stage g) v
        have : ∀ z : ℝ, z * X (rep v) ≤ max (z * lo (stage g) v) (z * hi (stage g) v) := fun z =>
          (le_total 0 z).elim (fun k => le_max_of_le_right (mul_le_mul_of_nonneg_left u k))
            fun k => le_max_of_le_left (mul_le_mul_of_nonpos_left l k)
        exact this _
      refine le_trans ?_ (sum_le_sum f)
      --> ⊢ direction g * X (rep (target g)) ≤ ∑ i ∈ range nv, (own g i + ∑ k ∈ range (nref g), alpha g k * shared (ref g k) i + if i = target g then direction g else 0) * X (rep i)
      simp only [add_mul, sum_add_distrib, ite_mul, zero_mul, sum_ite_eq', mem_range, a, if_true]
      --> ⊢ direction g * X (rep (target g)) ≤ ∑ x ∈ range nv, own g x * X (rep x) + ∑ x ∈ range nv, (∑ k ∈ range (nref g), alpha g k * shared (ref g k) x) * X (rep x) + direction g * X (rep (target g))
      linarith
  obtain ⟨a, b, c, d⟩ := f_last F
  --> a : ns < nG;  b : target ns = 0;  c : Numerics.upper ns = 1;  d : claim ns < 1
  have := all _ ns a le_rfl (Nat.lt_succ_self _)
  --> this : Holds X ns
  simp [Holds, direction, b, c, (f_rep F).1, S.one] at this
  --> this : 1 ≤ claim ns
  linarith

end Certificate

theorem no_order (F : Facts) (hJ : layer = interlayer) (J0 : 0 ≤ interlayer) : Claim Numerics.beta := by
  intro β b0 b1 ε hε
  --> β : ℝ;  b0 : 0 < β;  b1 : β < beta;  ε : ℝ;  hε : 0 < ε
  --> ⊢ ∀ᶠ (L : ℕ) in atTop, ∀ [inst : NeZero L], (thermalMean L β fun s => magnetization s ^ 2) < ε
  have e : tt = fun k => tnh (coupling Numerics.beta k) := by
    funext k; /-> k : Fin 3  ⊢ tt k = tnh (coupling beta k) -/ simp [tt, th, tnh, coupling, hJ, Fin.ext_iff]
  have G : Good tt := e ▸ fun k => tnh_good (mul_nonneg (by linarith) (by split_ifs <;> simp [J0]))
  have : ∀ᶠ l : ℕ in atTop, mean (gibbs tt) (fun σ : T (l + 10) → ℤˣ => sp (σ (pos _ 0)) * mag σ) < ε := by
    by_contra k
    --> k : ¬∀ᶠ (l : ℕ) in atTop, (mean (gibbs tt) fun σ => sp (σ (pos (l + 10) 0)) * mag σ) < ε  ⊢ False
    obtain ⟨φ, S, order⟩ := exists_state F G hε (by simpa only [not_eventually, not_lt] using k)
    --> φ : ℕ → (Cfg → ℝ) → ℝ;  S : State φ;  order : 0 < φ 1 fun s => mon N 1 s * W s
    obtain ⟨X, S⟩ := exists_sol F S order
    --> X : ℕ → ℝ;  S : Sol X
    exact no_sol F S
  --> this : ∀ᶠ (l : ℕ) in atTop, (mean (gibbs tt) fun σ => sp (σ (pos (l + 10) 0)) * mag σ) < ε
  obtain ⟨l₀, k⟩ := eventually_atTop.1 this
  --> l₀ : ℕ;  k : ∀ (b : ℕ), l₀ ≤ b → (mean (gibbs tt) fun σ => sp (σ (pos (b + 10) 0)) * mag σ) < ε
  refine eventually_atTop.2 ⟨l₀ + 10, fun L hL _ => ?_⟩
  --> L : ℕ;  hL : l₀ + 10 ≤ L;  x✝ : NeZero L
  obtain ⟨l, rfl⟩ : ∃ l, L = l + 10 := ⟨L - 10, by omega⟩
  --> ⊢ (thermalMean (l + 10) β fun s => magnetization s ^ 2) < ε
  exact (thermal_le J0 b0.le b1.le (pos _ 0)).trans_lt (e ▸ k l (by omega))

end Ising
end

theorem main : Facts → Claim (0.2193760) := fun F => by
  --> ⊢ Claim 0.2193760
  have := Ising.no_order F (by norm_num [Numerics.layer, interlayer]) (by norm_num [interlayer])
  --> this : Claim Numerics.beta
  rwa [show Numerics.beta = 0.2193760 by norm_num [Numerics.beta]] at this
```
